# Twisting hydrogen peroxide: a lower bound proved in Lean

## Problem

I want a rigorous lower bound on the ground-state energy of hydrogen peroxide, H₂O₂, at each of four geometries. The twist about the O–O bond, the dihedral angle H–O–O–H, takes the values 0, 60, 120 and 180 degrees. The O–O bond stays 2.745 bohr long, the O–H bonds 1.817 bohr, and the O–O–H angles stay at 100 degrees. The Hamiltonian is the nonrelativistic Coulomb one, with fixed point nuclei, and the energy includes their repulsion. The quantity to bound is the mean of the four ground-state energies. Its known value, an estimate, is -151.559 hartree.

## Result

The exact value is at least -155.9804. That is below the reference value by 2.9% of that value's size.

## The claim in Lean 4

```lean
import Mathlib

open MeasureTheory

abbrev Space := EuclideanSpace ℝ (Fin 3)

/-- The Coulomb energy of electrons at `x`, among nuclei given as (charge, position). -/
noncomputable def potential {N : ℕ} (nuclei : List (ℝ × Space)) (x : Fin N → Space) : ℝ :=
  ∑ i, ((∑ j ∈ Finset.Iio i, 1 / ‖x i - x j‖) - (nuclei.map fun n => n.1 / ‖x i - n.2‖).sum)

noncomputable def kinetic {N : ℕ} (ψ : (Fin N → Space) → ℝ) (x : Fin N → Space) : ℝ :=
  ∑ i, ∑ k, fderiv ℝ ψ x (Pi.single i (EuclideanSpace.single k 1)) ^ 2 / 2

/-- Every state of `N` electrons, of which the first `up` have spin up, has energy at least `E`. -/
def EnergyAtLeast (N up : ℕ) (nuclei : List (ℝ × Space)) (E : ℝ) : Prop :=
  ∀ ψ : (Fin N → Space) → ℝ, ContDiff ℝ (⊤ : ℕ∞) ψ → HasCompactSupport ψ →
    (∀ i j : Fin N, i ≠ j → (i.val < up ↔ j.val < up) → ∀ x, ψ (x ∘ Equiv.swap i j) = -ψ x) →
    E * ∫ x, ψ x ^ 2 ≤ ∫ x, (kinetic ψ x + potential nuclei x * ψ x ^ 2)

/-- The Coulomb repulsion of the nuclei, with each pair counted once. -/
noncomputable def nuclearRepulsion : List (ℝ × Space) → ℝ
  | [] => 0
  | n :: rest => (rest.map fun m => n.1 * m.1 / ‖n.2 - m.2‖).sum + nuclearRepulsion rest

/-- The electrons' energy plus the nuclei's repulsion is at least `E` in every state. -/
def TotalEnergyAtLeast (N up : ℕ) (nuclei : List (ℝ × Space)) (E : ℝ) : Prop :=
  EnergyAtLeast N up nuclei (E - nuclearRepulsion nuclei)

/-- The nuclei at each geometry of the scan. -/
noncomputable def geometries : Fin 4 → List (ℝ × Space) :=
  ![
    -- 0 degrees
    [(8, !₂[0, 1.3723, 0]), (1, !₂[0, 1.6879, 1.7899]), (8, !₂[0, -1.3723, 0]),
      (1, !₂[0, -1.6879, 1.7899])],
    -- 60 degrees
    [(8, !₂[0, 1.3723, 0]), (1, !₂[0.8949, 1.6879, 1.5501]), (8, !₂[0, -1.3723, 0]),
      (1, !₂[-0.8949, -1.6879, 1.5501])],
    -- 120 degrees
    [(8, !₂[0, 1.3723, 0]), (1, !₂[1.5501, 1.6879, 0.8949]), (8, !₂[0, -1.3723, 0]),
      (1, !₂[-1.5501, -1.6879, 0.8949])],
    -- 180 degrees
    [(8, !₂[0, 1.3723, 0]), (1, !₂[1.7899, 1.6879, 0]), (8, !₂[0, -1.3723, 0]),
      (1, !₂[-1.7899, -1.6879, 0])]]

def Claim (bound : ℝ) : Prop :=
  ∃ e : Fin 4 → ℝ, (∀ k, TotalEnergyAtLeast 18 9 (geometries k) (e k)) ∧ bound ≤ (∑ k, e k) / 4
```

## Numerical facts

These assertions were checked in ball arithmetic. The proof assumes them, as the proposition `Facts` about exact real numbers, with their definitions in the namespace `Numerics`. A body of `...` stands for an array in the certificate.

```python
def size(a: Nat) -> Nat: ...
def ex(a: Nat, b: Nat) -> Nat: ...
def ix(a: Nat, b: Nat, c: Nat) -> Nat: ...
def dv(a: Nat, b: Nat) -> Nat: ...
def nh(a: Nat) -> Nat: ...
def hz0(a: Nat, b: Nat) -> Nat: ...
def flo(a: Nat) -> Nat: ...
def fln(a: Nat) -> Nat: ...
def r0(a: Nat) -> Nat: ...
def nr(a: Nat) -> Nat: ...
def rs(a: Nat) -> Nat: ...
def rD(a: Nat) -> Nat: ...
def plo(a: Nat, b: Nat) -> Nat: ...
def pln(a: Nat, b: Nat) -> Nat: ...
def vn(a: Nat) -> Nat: ...
def cn(a: Nat) -> Nat: ...
def ntg(a: Nat) -> Nat: ...
def pq0(a: Nat, b: Nat, c: Nat, d: Nat) -> Nat: ...
def qd(a: Nat, b: Nat) -> Nat: ...
def qo(a: Nat) -> Nat: ...
def mq(a: Nat) -> Nat: ...
def ro(a: Nat) -> Nat: ...
def rqA(a: Nat) -> Nat: ...
def rqB(a: Nat) -> Nat: ...
def hb(a: Nat, b: Nat, c: Nat) -> Nat: ...
def ho(a: Nat) -> Nat: ...
def hq(a: Nat) -> Nat: ...
def hw(a: Nat) -> Nat: ...
def hf(a: Nat) -> Nat: ...
def ht(a: Nat) -> Nat: ...
def rk(a: Nat) -> Nat: ...
def par(a: Nat) -> Real: ...
def lal(a: Nat) -> Real: ...
def lck(a: Nat) -> Real: ...
def lms(a: Nat) -> Real: ...
def lam(a: Nat) -> Real: ...
def lha(a: Nat, b: Nat) -> Real: ...
def hc(a: Nat, b: Nat) -> Real: ...
def mc(a: Nat) -> Real: ...
def lmb(a: Nat) -> Real: ...
def lgf(a: Nat) -> Real: ...
def Af(a: Nat, b: Nat, c: Nat, d: Nat) -> Real: ...
def Cm(a: Nat, b: Nat) -> Real: ...
def Dm(a: Nat, b: Nat) -> Real: ...
def Ud(a: Nat, b: Nat) -> Real: ...
def Vd(a: Nat, b: Nat) -> Real: ...
def lfe(a: Nat) -> Real: ...
def lc(a: Nat, b: Nat) -> Real: ...
def fit(a: Nat, b: Nat, c: Nat) -> Real: ...
def ltt(a: Nat) -> Real: ...
def vc(a: Nat) -> Real: ...
def va0(a: Nat) -> Real: ...
def lvl(a: Nat) -> Real: ...
def cc(a: Nat) -> Real: ...
def lca(a: Nat) -> Real: ...
def rz(a: Nat) -> Real: ...
def tg(a: Nat, b: Nat) -> Real: ...
def kc0(a: Nat, b: Nat) -> Real: ...
def th(a: Nat) -> Real: ...
def lsa(a: Nat, b: Nat) -> Real: ...
def sc0(a: Nat, b: Nat, c: Nat) -> Real: ...
def gc(a: Nat, b: Nat, c: Nat) -> Real: ...
def Zd(a: Nat, b: Nat, c: Nat, d: Nat) -> Real: ...
def oq(a: Nat, b: Nat, c: Nat, d: Nat) -> Real: ...
def dl0(a: Nat, b: Nat, c: Nat) -> Real: ...
nsh = size(0)
nk = size(1)
nmk = size(2)
nmc = size(3)
pp = size(4)
na = size(5)
ng = size(6)
DL = size(7)
Du = size(8)
nf = size(9)
nR = size(10)
nv = size(11)
no = size(12)
nve = size(13)
nfe = size(14)
nS = size(15)
nX = size(16)
nC = size(17)
nK = size(18)
nE = size(19)
nU = size(20)
R1 = size(21)
R2 = size(22)
nO = size(23)
nQA = size(24)
nQB = size(25)
nRA = size(26)
nRB = size(27)
nMo = size(28)
nH = size(29)

# Monomials in x - O, listed by degree. nm(D) of them have degree below D.
def nm(D: Nat) -> Nat:
    return D*(D+1)*(D+2)//6
def dg(u: Nat) -> Nat:
    return ex(u,0)+ex(u,1)+ex(u,2)
@table(455,455)
def ml(u: Nat, v: Nat) -> Nat:
    return ix(ex(u,0)+ex(v,0),ex(u,1)+ex(v,1),ex(u,2)+ex(v,2))
assert all(25<=i+j+k or (ex(ix(i,j,k),0)==i and ex(ix(i,j,k),1)==j and ex(ix(i,j,k),2)==k and ix(i,j,k)<nm(i+j+k+1)) for i in range(25) for j in range(25) for k in range(25))
assert all(dg(u)<D for D in range(14) for u in range(nm(D)))
assert all((455<=ml(u,v) or dv(ml(u,v),u)==v) and (455<=dv(v,u) or ml(u,dv(v,u))==v) for u in range(455) for v in range(455))
assert all(dg(nm(d)+j)==d for d in range(13) for j in range(nm(d+1)-nm(d)))

# Gaussian integrals.
def hr(k: Nat, j: Nat, a: Real, b: Real, P: Real, h: Real) -> Real:
    return a if k==0 else hr(k-1,j+1,P*a+j*h*b,a,P,h)
def hm(n: Nat, P: Real, h: Real) -> Real:
    return 1 if n==0 else hr(n-1,1,P,1,P,h)
def hn(n: Nat, p: Real, b: Real) -> Real:
    return 1 if n==0 else hm(n,b/p,0.5/p)
def Z3(p: Real) -> Real:
    return sqrt(pi/p)**3
def ngw(p: Real, x: Real, y: Real, z: Real, e: Real) -> Real:
    return Z3(p)*exp((x*x+y*y+z*z)/p-e)
def nint(u: Nat, p: Real, y: Real, e: Real) -> Real:
    return ngw(p,0,y,0,e)*hn(ex(u,0),p,0)*hn(ex(u,1),p,y)*hn(ex(u,2),p,0)
@table(2925)
def AA(u: Nat) -> Real:
    return nint(u,1,0,0)
def pw(s: Real, n: Nat) -> Real:
    return (1/sqrt(s))**(n+3)
def red(a: Real, b: Real) -> Real:
    return a*b/(a+b)

# Half of the molecule; the other half is its image under the signs sg.
@table(3)
def oc(d: Nat) -> Real:
    return 1.3723 if d==1 else 0
def sg(s: Nat, d: Nat) -> Real:
    return -1 if s==1 and d<2 else 1
def hx(g: Nat) -> Real:
    return 0 if g==0 else 0.8949 if g==1 else 1.5501 if g==2 else 1.7899
def nu(g: Nat, c: Nat, d: Nat) -> Real:
    return oc(d) if c==0 else hx(g) if d==0 else 1.6879 if d==1 else hx(3-g)

# The shells of the Gaussian minorant of 1/r, with their masks and reference densities.
@table(nsh)
def al(k: Nat) -> Real:
    return exp(lal(k))
@table(nsh)
def ck(k: Nat) -> Real:
    return exp(lck(k))
@table(nsh)
def Ck(k: Nat) -> Real:
    return ck(k)/Z3(2*al(k)+2*al(k))
@table(nsh)
def ms(k: Nat) -> Real:
    return exp(lms(k))
@table(nmc)
def mb(j: Nat) -> Real:
    return exp(lmb(j))
def ep(k: Nat) -> Real:
    return ms(k)**pp if k<nmk else 0
@table(nsh,16)
def hA(k: Nat, j: Nat) -> Real:
    return exp(lha(k,j))
def hz(k: Nat, j: Nat) -> Nat:
    return 0 if k<nmk else hz0(k,j)
def om(k: Nat, s: Real, u: Nat) -> Real:
    return nint(u,s,0,0)*(1+ep(k)*prod((dg(u)+3+2*i)/(2*s) for i in range(pp)))+nint(u,s,-lam(k)/2,lam(k)*oc(1))
def Jk(g: Nat, k: Nat) -> Real:
    return 2*sum(hc(k,i)*hc(k,j)*(om(k,hA(k,i)+hA(k,j),0) if k<nmk else sum(Z3(hA(k,i)+hA(k,j))*exp(-red(hA(k,i),hA(k,j))*sum((sg(s,d)*nu(g,hz(k,j),d)-nu(g,hz(k,i),d))**2 for d in range(3))) for s in range(2))) for i in range(nh(k)) for j in range(nh(k)))
@table(ng)
def gf(e: Nat) -> Real:
    return exp(lgf(e))
@table(nk,na)
def aE(k: Nat, j: Nat) -> Real:
    return 2*al(k)*gf(3*k+j)/(2*al(k)-gf(3*k+j))
n1 = nm(DL)
nP = nv+no
assert nk<=nsh and DL<=7 and Du<=DL and 1<=Du
assert all(3*k+j<ng and gf(3*k+j)<2*al(k) for k in range(nk) for j in range(na))
@table(nk,na,na,455)
def OM(k: Nat, i: Nat, j: Nat, u: Nat) -> Real:
    return om(k,aE(k,i)+aE(k,j),u)
@table(nf,nk,na,n1)
def SA(a: Nat, k: Nat, j: Nat, v: Nat) -> Real:
    return sum(Af(a,k,i,u)*OM(k,j,i,ml(v,u)) for i in range(na) for u in range(n1))
def Gk(k: Nat, a: Nat, b: Nat) -> Real:
    return sum(Af(a,k,j,v)*SA(b,k,j,v) for j in range(na) for v in range(n1))
assert psd(nf,lambda a,b: (real(1) if a==b else 0)-sum(Gk(k,a,b)/Ck(k) for k in range(nk)))
assert psd(nR,lambda a,b: (real(1) if a==b else 0)-(sum(Cm(k,a)*Cm(k,b) for k in range(nf))+sum(Dm(k,a)*Dm(k,b) for k in range(nR))))
def c1(a: Real, b: Real, n: Nat, i: Nat) -> Real:
    return (b/(a+b))**i*hm(n-i,0,0.5/(a+b))*choose(n,i)
def cv(a: Real, b: Real, u: Nat, v: Nat) -> Real:
    return sum(Z3(a+b)*c1(a,b,ex(u,0),i)*c1(a,b,ex(u,1),j)*c1(a,b,ex(u,2),k) if ix(i,j,k)==v else 0 for i in range(ex(u,0)+1) for j in range(ex(u,1)+1) for k in range(ex(u,2)+1))
@table(nk,na,n1,n1)
def Cv(k: Nat, j: Nat, u: Nat, v: Nat) -> Real:
    return cv(aE(k,j),2*al(k),u,v)
@table(ng,n1,nf)
def Ff(e: Nat, v: Nat, a: Nat) -> Real:
    return sum(sum(Af(a,k,j,u)*Cv(k,j,u,v) for u in range(n1)) if 3*k+j==e else 0 for k in range(nk) for j in range(na))
assert all(flo(v)+fln(v)<=nf and all((flo(v)<=a and a<flo(v)+fln(v)) or Ff(e,v,a)==0 for a in range(nf)) for e in range(ng) for v in range(n1))

# The nonlocal one-body operator on an oxygen, and the error of its compressed form.
@table(nfe)
def fe(e: Nat) -> Real:
    return exp(lfe(e))
@table(nfe,nfe,25)
def PW(e: Nat, f: Nat, n: Nat) -> Real:
    return pw(fe(e)+fe(f),n)
def den(a: Nat, e: Nat, u: Nat) -> Real:
    return sum(lc(r0(a)+j,u) if rs(r0(a)+j)==e and u<nm(rD(r0(a)+j)) else 0 for j in range(nr(a)))
@table(nP,nve,n1)
def dn(a: Nat, e: Nat, u: Nat) -> Real:
    return den(a,e,u)
def DP(a: Nat) -> Nat:
    return Du if a<nv else DL
def DQ(a: Nat) -> Nat:
    return DP(a)+DL-1
assert all(rs(r0(a)+j)<nve and rD(r0(a)+j)<=(DL if a<nv else Du) for a in range(nP) for j in range(nr(a)))
assert nve<=nfe and all(rs(r0(nP+a)+j)<nfe and rD(r0(nP+a)+j)<=DQ(a) for a in range(nP) for j in range(nr(nP+a)))
assert all(r0(a)+nr(a)<=R1 for a in range(nP+nP))
@table(nP,nve,n1)
def PH(b: Nat, e: Nat, u: Nat) -> Real:
    return sum(dn(b,f,v)*(AA(ml(u,v))*PW(e,f,dg(u)+dg(v))) for f in range(nve) for v in range(n1))
@table(nP,nP)
def PP(a: Nat, b: Nat) -> Real:
    return sum(dn(a,e,u)*PH(b,e,u) for e in range(nve) for u in range(n1))
@table(2,nR,nP)
def UV(s: Nat, m: Nat, a: Nat) -> Real:
    return (0 if a<nv else Ud(m,a-nv)) if s==0 else (Vd(m,a) if a<nv else 0)
@table(2,nR,nP)
def UH(s: Nat, m: Nat, a: Nat) -> Real:
    return sum(UV(s,m,b)*PP(a,b) for b in range(nP))
@table(2,2,nR,nR)
def UU(s: Nat, t: Nat, n: Nat, m: Nat) -> Real:
    return sum(UV(s,n,a)*UH(t,m,a) for a in range(nP))
@table(2,2,nR,nR)
def AM(s: Nat, t: Nat, n: Nat, m: Nat) -> Real:
    return Dm(n,m)*UU(1-s,1-t,n,m)*(-1 if t==0 else 1)+(((UU(1,1,n,n) if s==0 else 3*UU(0,0,n,n)) if s==t else 0) if n==m else 0)
@table(2,nP,nR)
def M1(s: Nat, b: Nat, n: Nat) -> Real:
    return sum(AM(s,t,n,m)*UV(t,m,b) for t in range(2) for m in range(nR))
@table(nP,nP)
def MM(a: Nat, b: Nat) -> Real:
    return sum(UV(s,n,a)*M1(s,b,n) for s in range(2) for n in range(nR))
@table(nv,no,nR)
def VU(a: Nat, i: Nat, m: Nat) -> Real:
    return Vd(m,a)*Ud(m,i)
@table(nf,nR)
def CT(k: Nat, m: Nat) -> Real:
    return Cm(k,m)
@table(nv,no,nf)
def TT(a: Nat, i: Nat, k: Nat) -> Real:
    return sum(CT(k,m)*VU(a,i,m) for m in range(nR))
@table(nv,ng,n1,no)
def F1(a: Nat, e: Nat, v: Nat, i: Nat) -> Real:
    return sum(Ff(e,v,flo(v)+k)*TT(a,i,flo(v)+k) for k in range(fln(v)))
def Fab(a: Nat, b: Nat, e: Nat, v: Nat) -> Real:
    return (0 if b<nv else F1(a,e,v,b-nv)) if a<nv else (-F1(b,e,v,a-nv) if b<nv else 0)
assert all(plo(a,e)+pln(a,e)<=nP and all((plo(a,e)<=b and b<plo(a,e)+pln(a,e)) or (a<nv and b<nv) or (nv<=a and nv<=b) or all(rs(r0(b)+j)!=e for j in range(nr(b))) for b in range(nP)) for a in range(nP) for e in range(nve))
@table(nve,ng,25)
def ef(e: Nat, c: Nat, n: Nat) -> Real:
    return pw(fe(e)+gf(c)+(fe(e)+gf(c)),n)-2*sum(fit(f,e,c)*pw(fe(e)+gf(c)+fe(f),n) for f in range(nfe))+sum(fit(f,e,c)*sum(fit(h,e,c)*PW(f,h,n) for h in range(nfe)) for f in range(nfe))
@table(455,nve,ng)
def er(w: Nat, e: Nat, c: Nat) -> Real:
    return sqrt(AA(ml(w,w))*ef(e,c,dg(w)+dg(w)))
def zz(a: Nat, w: Nat, e: Nat, c: Nat) -> Real:
    return sum(sum(dn(plo(a,e)+j,e,u)*Fab(a,plo(a,e)+j,c,dv(w,u)) for j in range(pln(a,e))) if dv(w,u)<n1 else 0 for u in range(nm(DP(a))))
@table(nP)
def res(a: Nat) -> Real:
    @table(nm(DQ(a)),nve,ng)
    def z(w: Nat, e: Nat, c: Nat) -> Real:
        return zz(a,w,e,c)
    @table(nfe,nm(DQ(a)))
    def y(f: Nat, w: Nat) -> Real:
        return sum(z(w,e,c)*fit(f,e,c) for e in range(nve) for c in range(ng))+((sum(MM(a,b)*dn(b,f,w) for b in range(nP)) if w<n1 else 0) if f<nve else 0)-den(nP+a,f,w)
    @table(nm(DQ(a)),nfe,DQ(a))
    def Z(w: Nat, f: Nat, d: Nat) -> Real:
        return sum(AA(ml(w,nm(d)+j))*y(f,nm(d)+j) for j in range(nm(d+1)-nm(d)))
    return sqrt(sum(y(e,w)*sum(PW(e,f,dg(w)+d)*Z(w,f,d) for f in range(nfe) for d in range(DQ(a))) for e in range(nfe) for w in range(nm(DQ(a)))))+sum(abs(z(w,e,c))*er(w,e,c) for e in range(nve) for c in range(ng) for w in range(nm(DQ(a))))
bb = show(sum(res(a)*exp(ltt(a)) for a in range(nP)))
@table(nP)
def dd(a: Nat) -> Real:
    return res(a)/(4*exp(ltt(a)))

# Inequalities in t = r^2: the local potentials (0, 1), their crude minorants (2, 3), 1/r (4), the mask (5).
def va(j: Nat) -> Real:
    return abs(va0(j))
@table(nC)
def ca(j: Nat) -> Real:
    return exp(lca(j))
def rE(w: Nat) -> Real:
    return abs(par(w)) if w<2 else 0
def rZ(w: Nat) -> Real:
    return 8 if w==0 else 1 if w==1 else -1
BB = exp(par(2))
def tf(t: Real, h: Real, n: Nat, c: Real, a: Real) -> Real:
    return (c*exp(-a*t)*(-a)**n/factorial(n) if a*h<1 else 0) if n<6 else (abs(c)*exp(-a*t)*(a*h)**6/600 if a*h<1 else abs(c)*exp(-min(a*t,300))) if n==6 else abs(c) if n==7 else (c if a==0 else -abs(c)/(a*t))
def rsm(w: Nat, t: Real, h: Real, n: Nat) -> Real:
    return tf(t,h,n,-rz(w),0)+(sum(sum(tf(t,h,n,hc(k,j)*Z3(hA(k,j)+2*al(k)),red(hA(k,j),2*al(k))) if min(hz(k,j),1)==w else 0 for j in range(nh(k)))+((sum(tf(t,h,n,-Ck(k)/2*(mc(j)*Z3(mb(j)*ms(k)+(2*al(k)+2*al(k)))),red(mb(j)*ms(k),2*al(k)+2*al(k))) for j in range(nmc)) if k<nmk else tf(t,h,n,-ck(k)/4,0)) if w==0 else 0) for k in range(nsh))+sum(tf(t,h,n,-vc(j),va(j)) if min(vn(j),1)==w else 0 for j in range(nS+nX)) if w<2 else sum(tf(t,h,n,vc(j),va(j)) if min(vn(j),1)==w-2 else 0 for j in range(nS))+sum(tf(t,h,n,-cc(j),ca(j)) if min(cn(j),1)==w-2 else 0 for j in range(nC)) if w<4 else sum(tf(t,h,n,-ck(k),al(k)) for k in range(nsh)) if w==4 else sum(tf(t,h,n,mc(j),mb(j)) for j in range(nmc)))
def l0(w: Nat, t: Real, h: Real) -> Real:
    return rE(w)/t-rZ(w)/sqrt(t)-abs(rZ(w))*(h**2/(2*sqrt(t)**5)) if w<2 or w==4 else -(1/(1+t**pp)) if w==5 else 0
def l1(w: Nat, t: Real) -> Real:
    return rZ(w)/(2*sqrt(t)**3)-rE(w)/t**2 if w<2 or w==4 else 0
def rlow(w: Nat, t: Real, h: Real) -> Real:
    return l0(w,t,h)+rsm(w,t,h,0)-abs(l1(w,t)+rsm(w,t,h,1))*h-sum(abs(rsm(w,t,h,n+2))*h**(n+2) for n in range(4))-rsm(w,t,h,6)
def rend(w: Nat, t: Real) -> Real:
    return rsm(w,t,0,8)+(-rZ(w)/sqrt(t) if w<2 or w==4 else -(1/(1+t**pp)) if w==5 else 0)
assert all(0<=tg(w,i) and (not (w<2 or w==4) or 0<tg(w,i)) and 0<rlow(w,tg(w,i),tg(w,i+1)-tg(w,i)) for w in range(6) for i in range(ntg(w)))
assert all((0<tg(w,0) and rsm(w,0,0,7)<(rE(w)/sqrt(tg(w,0))-rZ(w))/sqrt(tg(w,0))) if w<2 or w==4 else tg(w,0)==0 for w in range(6))
assert rz(4)==0 and all(0<tg(w,ntg(w)) and 0<rend(w,tg(w,ntg(w))) for w in range(6))

# Inequalities in space, by subdividing cubes: a cover by Gaussians for the Poincare inequality.
def sa(g: Nat, s: Nat) -> Real:
    return fe(s) if s<nfe else exp(lsa(g,s))
def sc(g: Nat, s: Nat, d: Nat) -> Real:
    return oc(d) if s<nfe else sc0(g,s,d)
def iK(j: Nat) -> Nat:
    return nP+nP+j
@table(4,nK)
def ka(g: Nat, j: Nat) -> Real:
    return sa(g,rs(r0(iK(j))))
def kc(g: Nat, j: Nat) -> Real:
    return abs(kc0(g,j))
@table(4,nK)
def kk(g: Nat, j: Nat) -> Real:
    return kc(g,j)*ka(g,j)/Z3(ka(g,j))
kh = 1/2-8*(rE(0)+rE(1))
def tE(j: Nat) -> Real:
    return abs(vc(nS+j))*(1+exp(lvl(j)))
def tU(j: Nat) -> Real:
    return abs(vc(nS+j))*(1+1/exp(lvl(j)))
def n3(w: Nat) -> Nat:
    return nK if w==0 else nK+nC
@table(2)
def z3(w: Nat) -> Real:
    return 2*(kh-2*sum(tE(j)*(1.6/va(nS+j)) for j in range(nX))) if w==0 else 2*(rz(2)+rz(3))
@table(4,2,nK+nC)
def c3(g: Nat, w: Nat, j: Nat) -> Real:
    return (-kc(g,j) if w==0 else kc(g,j)*ka(g,j)) if j<nK else cc(j-nK)
@table(4,nK+nC)
def a3(g: Nat, j: Nat) -> Real:
    return ka(g,j) if j<nK else ca(j-nK)
@table(4,2*(nK+nC),3)
def p3(g: Nat, t: Nat, d: Nat) -> Real:
    return sg(t%2,d)*(sc(g,rs(r0(iK(t//2))),d) if t//2<nK else nu(g,cn(t//2-nK),d))
def cell(g: Nat, w: Nat, x: Real, y: Real, z: Real, h: Real) -> Real:
    H = 3*h*h
    k = 2*h
    @table(2*n3(w),3)
    def X(t: Nat, d: Nat) -> Real:
        return (x if d==0 else y if d==1 else z)-p3(g,t,d)
    @table(2*n3(w))
    def L(t: Nat) -> Real:
        return a3(g,t//2)*(k*(abs(X(t,0))+abs(X(t,1))+abs(X(t,2))))
    @table(2*n3(w))
    def E(t: Nat) -> Real:
        return c3(g,w,t//2)*exp(-a3(g,t//2)*(X(t,0)*X(t,0)+X(t,1)*X(t,1)+X(t,2)*X(t,2))) if L(t)<1 else 0
    @table(2*n3(w))
    def F(t: Nat) -> Real:
        return E(t)*a3(g,t//2)
    return z3(w)+sum((E(t)-F(t)*H if 0<=c3(g,w,t//2) else E(t)*(1+L(t)*L(t)*(0.5+0.23*L(t))) if L(t)<1 else c3(g,w,t//2)*exp(-min(40,a3(g,t//2)*sum(max(abs(X(t,d))-h,0)**2 for d in range(3))))) for t in range(2*n3(w)))-k*sum(abs(sum(F(t)*X(t,d) for t in range(2*n3(w)))) for d in range(3))
def cube(n: Nat, g: Nat, w: Nat, x: Real, y: Real, z: Real, h: Real) -> Nat:
    return 0 if n==0 else 1 if 0<cell(g,w,x+h,y+h,z+h,h) else prod(cube(n-1,g,w,x+i*h,y+j*h,z+k*h,h/2) for i in range(2) for j in range(2) for k in range(2))
@table(4,2,2,2)
def cubes(g: Nat, w: Nat, i: Nat, k: Nat) -> Nat:
    return cube(24,g,w,128*real(i)-128,0,128*real(k)-128,64)
assert all(0<va(nS+j) for j in range(nX))
assert all(abs(p3(g,t,d))<=32 for g in range(4) for t in range(2*(nK+nC)) for d in range(3)) and all(sum(abs(c3(g,w,t//2))*exp(-a3(g,t//2)*9216) for t in range(2*n3(w)))<=z3(w) for g in range(4) for w in range(2))
assert all(cubes(g,w,i,k)!=0 for g in range(4) for w in range(2) for i in range(2) for k in range(2))

# The functions of the one-body certificate, as polynomials in x - O times Gaussians.
nM = nP+nP+nK+nE
@table(4)
def cs(g: Nat) -> Real:
    return cos(th(g))
@table(4)
def sn(g: Nat) -> Real:
    return sin(th(g))
@table(4,455,455)
def Rot(g: Nat, v: Nat, u: Nat) -> Real:
    return sum(cs(g)**i*(-sn(g))**(ex(u,0)-i)*choose(ex(u,0),i)*sn(g)**k*cs(g)**(ex(u,2)-k)*choose(ex(u,2),k) if ix(i+k,ex(u,1),ex(u,0)-i+(ex(u,2)-k))==v else 0 for i in range(ex(u,0)+1) for k in range(ex(u,2)+1))
@table(455,455)
def Sig(v: Nat, u: Nat) -> Real:
    return sum((-1)**ex(u,0)*(-1)**j*(-2*oc(1))**(ex(u,1)-j)*choose(ex(u,1),j) if ix(ex(u,0),j,ex(u,2))==v else 0 for j in range(ex(u,1)+1))
def kr(d: Nat, e: Nat) -> Nat:
    return 1 if e==d else 0
def der(a: Real, b: Real, d: Nat, u: Nat, v: Nat) -> Real:
    return (real(ex(u,d)) if ix(ex(u,0)-kr(d,0),ex(u,1)-kr(d,1),ex(u,2)-kr(d,2))==v else 0)+(-2*a if ix(ex(u,0)+kr(d,0),ex(u,1)+kr(d,1),ex(u,2)+kr(d,2))==v else 0)+(-2*a*(oc(d)-b) if ix(ex(u,0),ex(u,1),ex(u,2))==v else 0)
def iU(i: Nat) -> Nat:
    return nM+i
def iT(i: Nat) -> Nat:
    return nM+nU+i
@table(4,nU)
def ua(g: Nat, i: Nat) -> Real:
    return sa(g,rs(r0(iU(i))))
@table(4,nU,3,120)
def D1(g: Nat, i: Nat, d: Nat, v: Nat) -> Real:
    return sum(gc(g,r0(iU(i))-R1,u)*der(ua(g,i),sc(g,rs(r0(iU(i))),d),d,u,v) for u in range(nm(rD(r0(iU(i))))))
def D2(g: Nat, i: Nat, v: Nat) -> Real:
    return sum(D1(g,i,d,u)*der(ua(g,i),sc(g,rs(r0(iU(i))),d),d,u,v) for d in range(3) for u in range(nm(rD(r0(iU(i)))+1)))
@table(4,R2+nU,455)
def cf0(g: Nat, r: Nat, v: Nat) -> Real:
    return (sum(lc(r,u)*Rot(g,v,u) for u in range(nm(rD(r)))) if r<R1 else gc(g,r-R1,v) if r<R2 else -kh*D2(g,r-R2,v)) if v<nm(rD(r)) else 0
@table(4,R2+nU,455)
def cf1(g: Nat, r: Nat, v: Nat) -> Real:
    return sum(cf0(g,r,u)*Sig(v,u) for u in range(nm(rD(r)))) if v<nm(rD(r)) else 0
assert all(nr(iU(i))==1 and nr(iT(i))==1 and R1<=r0(iU(i)) and r0(iU(i))<R2 and r0(iT(i))==R2+i and rs(R2+i)==rs(r0(iU(i))) and rD(R2+i)==rD(r0(iU(i)))+2 for i in range(nU))
assert all(nr(iK(j))==1 and rD(r0(iK(j)))==1 and cf0(g,r0(iK(j)),0)==1 for g in range(4) for j in range(nK))

# Their integrals with the weights 1, V, V^2 and the tight part of V. Every cache falls back on the formula.
nV = 2*(nS+nX)
@table(2*nS+1)
def tri(t: Nat) -> Nat:
    return 0 if t==0 else tri(t-1)+t
@table(tri(2*nS))
def t1(i: Nat) -> Nat:
    return sum(1 if tri(t+1)<=i else 0 for t in range(2*nS))
assert all(t1(tri(t)+j)==t for t in range(2*nS) for j in range(t+1))
def nW(w: Nat) -> Nat:
    return 1 if w==0 else 2*nS if w==1 else tri(2*nS) if w==2 else 2*nX
def np(a: Real, x: Real, y: Real, z: Real, d: Nat) -> Real:
    return a*x if d==0 else a*(y-oc(1)) if d==1 else a*z if d==2 else a if d==3 else a*(x*x+(y-oc(1))*(y-oc(1))+z*z)
def vp(g: Nat, j: Nat, s: Nat, d: Nat) -> Real:
    return np(va(j),sg(s,0)*nu(g,vn(j),0),sg(s,1)*nu(g,vn(j),1),sg(s,2)*nu(g,vn(j),2),d)
def sp(g: Nat, j: Nat, s: Nat, d: Nat) -> Real:
    return np(sa(g,j),sg(s,0)*sc(g,j,0),sg(s,1)*sc(g,j,1),sg(s,2)*sc(g,j,2),d)
def wc(w: Nat, t: Nat) -> Real:
    return 1 if w==0 else vc(t//2) if w==1 else (1 if t-tri(t1(t))==t1(t) else real(2))*vc(t1(t)//2)*vc((t-tri(t1(t)))//2) if w==2 else tU(t//2)
@table(4,4,nW(2),5)
def wp(g: Nat, w: Nat, t: Nat, d: Nat) -> Real:
    return (0 if w==0 else vp(g,t//2,t%2,d) if w==1 else vp(g,t1(t)//2,t1(t)%2,d)+vp(g,(t-tri(t1(t)))//2,(t-tri(t1(t)))%2,d) if w==2 else vp(g,nS+t//2,t%2,d)) if t<nW(w) else 0
def pq(g: Nat, w: Nat, s: Nat, t: Nat) -> Nat:
    return pq0(g,w,s,t)-1 if 0<pq0(g,w,s,t) else size(30)+g+512*(w+512*(s+512*t))
def qe(i: Nat, q: Nat) -> Nat:
    return qd(i,q) if q<size(30) else (q-size(30))//512**i%512
def qg(q: Nat) -> Nat:
    return qe(0,q)
def qw(q: Nat) -> Nat:
    return qe(1,q)
def qs(q: Nat) -> Nat:
    return qe(2,q)
def qt(q: Nat) -> Nat:
    return qe(3,q)
@table(size(30),5)
def qp(q: Nat, d: Nat) -> Real:
    return sp(qg(q)//2,qs(q),0,d)+sp(qg(q)//2,qt(q),qg(q)%2,d)
def tp(q: Nat, t: Nat, d: Nat) -> Real:
    return qp(q,d)+wp(qg(q)//2,qw(q),t,d)
def w0(q: Nat, t: Nat) -> Real:
    return wc(qw(q),t)*ngw(tp(q,t,3),tp(q,t,0),tp(q,t,1),tp(q,t,2),tp(q,t,4))
def m0(q: Nat, t: Nat, d: Nat, n: Nat) -> Real:
    return hn(n,tp(q,t,3),tp(q,t,d))
def mom0(q: Nat, u: Nat) -> Real:
    return sum(w0(q,t)*m0(q,t,0,ex(u,0))*m0(q,t,1,ex(u,1))*m0(q,t,2,ex(u,2)) for t in range(nW(qw(q))))
def row(q: Nat, u: Nat, d: Nat) -> Nat:
    return ro(q)+3*(ex(u,d)-1)+d
@table(nQA,nW(1))
def wA(q: Nat, t: Nat) -> Real:
    return w0(q,t) if t<nW(qw(q)) else 0
@table(nRA,nW(1))
def mA(r: Nat, t: Nat) -> Real:
    return 1 if r==0 else m0(rqA(r),t,(r-ro(rqA(r)))%3,(r-ro(rqA(r)))//3+1)
def okA(q: Nat, u: Nat, d: Nat) -> Nat:
    return 1 if ex(u,d)==0 or (row(q,u,d)!=0 and rqA(row(q,u,d))==q) else 0
def dotA(q: Nat, i: Nat, j: Nat, k: Nat) -> Real:
    return sum(wA(q,t)*mA(i,t)*mA(k,t)*mA(j,t) for t in range(nW(qw(q))))
@table(nQA,nW(1))
def hAA(q: Nat, t: Nat) -> Real:
    return 0.5/tp(q,t,3)
def mrA(q: Nat, t: Nat, d: Nat, n: Nat) -> Real:
    return 1 if n==0 else mA(ro(q)+3*(n-1)+d,t) if ro(q)+3*(n-1)+d!=0 and rqA(ro(q)+3*(n-1)+d)==q else m0(q,t,d,n) if n==1 else mrA(q,t,d,1)*mrA(q,t,d,n-1)+(n-1)*hAA(q,t)*mrA(q,t,d,n-2)
def momA(q: Nat, u: Nat) -> Real:
    return dotA(q,0 if ex(u,0)==0 else row(q,u,0),0 if ex(u,1)==0 else row(q,u,1),0 if ex(u,2)==0 else row(q,u,2)) if okA(q,u,0)==1 and okA(q,u,1)==1 and okA(q,u,2)==1 else sum(wA(q,t)*mrA(q,t,0,ex(u,0))*mrA(q,t,2,ex(u,2))*mrA(q,t,1,ex(u,1)) for t in range(nW(qw(q))))
@table(nQB,nW(2))
def wB(q: Nat, t: Nat) -> Real:
    return w0(q,t) if t<nW(qw(q)) else 0
@table(nRB,nW(2))
def mB(r: Nat, t: Nat) -> Real:
    return 1 if r==0 else m0(rqB(r),t,(r-ro(rqB(r)))%3,(r-ro(rqB(r)))//3+1)
def okB(q: Nat, u: Nat, d: Nat) -> Nat:
    return 1 if ex(u,d)==0 or (row(q,u,d)!=0 and rqB(row(q,u,d))==q) else 0
def dotB(q: Nat, i: Nat, j: Nat, k: Nat) -> Real:
    return sum(wB(q,t)*mB(i,t)*mB(k,t)*mB(j,t) for t in range(nW(qw(q))))
@table(nQB,nW(2))
def hBB(q: Nat, t: Nat) -> Real:
    return 0.5/tp(q,t,3)
def mrB(q: Nat, t: Nat, d: Nat, n: Nat) -> Real:
    return 1 if n==0 else mB(ro(q)+3*(n-1)+d,t) if ro(q)+3*(n-1)+d!=0 and rqB(ro(q)+3*(n-1)+d)==q else m0(q,t,d,n) if n==1 else mrB(q,t,d,1)*mrB(q,t,d,n-1)+(n-1)*hBB(q,t)*mrB(q,t,d,n-2)
def momB(q: Nat, u: Nat) -> Real:
    return dotB(q,0 if ex(u,0)==0 else row(q,u,0),0 if ex(u,1)==0 else row(q,u,1),0 if ex(u,2)==0 else row(q,u,2)) if okB(q,u,0)==1 and okB(q,u,1)==1 and okB(q,u,2)==1 else sum(wB(q,t)*mrB(q,t,0,ex(u,0))*mrB(q,t,2,ex(u,2))*mrB(q,t,1,ex(u,1)) for t in range(nW(qw(q))))
@table(nMo)
def Mo(i: Nat) -> Real:
    return momB(mq(i),i-qo(mq(i))) if mq(i)<nQB else momA(mq(i),i-qo(mq(i))) if mq(i)<nQA else mom0(mq(i),i-qo(mq(i)))
def hrow(g: Nat, r: Nat, q: Nat, v: Nat) -> Real:
    return sum(cf0(g,r,u)*Mo(qo(q)+ml(v,u)) if mq(qo(q)+ml(v,u))==q else cf0(g,r,u)*mom0(q,ml(v,u)) for u in range(nm(rD(r))))
nF = nM+nU+nU
assert all(rs(r0(a)+j)<size(31) and rD(r0(a)+j)<=13 for a in range(nF) for j in range(nr(a)))
assert all(qg(pq(g,w,s,t))==g and qw(pq(g,w,s,t))==w and ((qs(pq(g,w,s,t))==s and qt(pq(g,w,s,t))==t) or (g%2==0 and qs(pq(g,w,s,t))==t and qt(pq(g,w,s,t))==s)) for g in range(8) for w in range(4) for s in range(size(31)) for t in range(size(31)))
def H0(g: Nat, w: Nat, a: Nat, t: Nat, v: Nat) -> Real:
    return sum(hrow(g//2,r0(a)+j,pq(g,w,rs(r0(a)+j),t),v) for j in range(nr(a)))
@table(8,nH)
def HT(g: Nat, i: Nat) -> Real:
    return H0(g,hw(hq(i)),hf(hq(i)),ht(hq(i)),i-ho(hq(i)))
def grow(g: Nat, s: Nat, w: Nat, a: Nat, r: Nat) -> Real:
    k = hb(w,a,rs(r))
    e = 1 if hw(k)==w and hf(k)==a and ht(k)==rs(r) else 0
    return sum((cf0(g,r,v) if s==0 else cf1(g,r,v))*(HT(2*g+s,ho(k)+v) if e==1 and hq(ho(k)+v)==k else H0(2*g+s,w,a,rs(r),v)) for v in range(nm(rD(r))))
def G0(g: Nat, s: Nat, w: Nat, a: Nat, b: Nat) -> Real:
    return sum(grow(g,s,w,a,r0(b)+j) for j in range(nr(b)))
def Gm(g: Nat, s: Nat, w: Nat, a: Nat, b: Nat) -> Real:
    return G0(g,s,w,a,b) if rk(b)<=rk(a) else G0(g,s,w,b,a)
@table(4,2,nM,nM)
def S1(g: Nat, s: Nat, a: Nat, b: Nat) -> Real:
    return Gm(g,s,0,a,b) if b<=a else 0
@table(4,2,nU,nM)
def S2(g: Nat, s: Nat, i: Nat, a: Nat) -> Real:
    return Gm(g,s,0,iT(i),a)+Gm(g,s,1,iU(i),a)
@table(4,2,nU,nK)
def S3(g: Nat, s: Nat, i: Nat, j: Nat) -> Real:
    return Gm(g,s,0,iU(i),iK(j))
@table(4,2,nU,nU)
def S4(g: Nat, s: Nat, i: Nat, j: Nat) -> Real:
    return Gm(g,s,0,iT(i),iT(j))+2*Gm(g,s,1,iT(i),iU(j))+Gm(g,s,2,iU(i),iU(j))+BB*(Gm(g,s,0,iT(i),iU(j))+Gm(g,s,1,iU(i),iU(j))+Gm(g,s,3,iU(i),iU(j)))

# For each geometry g and parity p, RR/BB bounds the resolvent from above.
def T1(g: Nat, p: Nat, a: Nat, b: Nat) -> Real:
    return S1(g,0,max(a,b),min(a,b))+sg(p,0)*S1(g,1,max(a,b),min(a,b))
def T2(g: Nat, p: Nat, i: Nat, a: Nat) -> Real:
    return S2(g,0,i,a)+sg(p,0)*S2(g,1,i,a)
def T3(g: Nat, p: Nat, i: Nat, j: Nat) -> Real:
    return S3(g,0,i,j)+sg(p,0)*S3(g,1,i,j)
def T4(g: Nat, p: Nat, i: Nat, j: Nat) -> Real:
    return S4(g,0,i,j)+sg(p,0)*S4(g,1,i,j)
@table(4,2,nU,nK)
def KA(g: Nat, p: Nat, i: Nat, j: Nat) -> Real:
    return T3(g,p,i,j)*kk(g,j)
@table(4,2,nM,nK)
def TK(g: Nat, p: Nat, a: Nat, j: Nat) -> Real:
    return T1(g,p,iK(j),a)
@table(4,2,nM,nU)
def GA(g: Nat, p: Nat, a: Nat, i: Nat) -> Real:
    return T2(g,p,i,a)+sum(KA(g,p,i,j)*TK(g,p,a,j) for j in range(nK))
@table(4,2,nU,nK)
def KB(g: Nat, p: Nat, i: Nat, j: Nat) -> Real:
    return BB*T3(g,p,i,j)+T2(g,p,i,iK(j))+GA(g,p,iK(j),i)
@table(4,2,nU,nU)
def MA(g: Nat, p: Nat, i: Nat, k: Nat) -> Real:
    return T4(g,p,i,k)+sum(KA(g,p,i,j)*KB(g,p,k,j) for j in range(nK))
@table(4,2,nU,nU)
def MS(g: Nat, p: Nat, i: Nat, k: Nat) -> Real:
    return 0.5*(MA(g,p,i,k)+MA(g,p,k,i))
@table(4,2,nU,nU)
def ZT(g: Nat, p: Nat, i: Nat, k: Nat) -> Real:
    return Zd(g,p,k,i)
@table(4,2,nM,nU)
def WW(g: Nat, p: Nat, a: Nat, k: Nat) -> Real:
    return sum(GA(g,p,a,i)*Zd(g,p,k,i) for i in range(k+1))
@table(4,2,nM,nU)
def XX(g: Nat, p: Nat, a: Nat, i: Nat) -> Real:
    return sum(WW(g,p,a,i+k)*ZT(g,p,i,i+k) for k in range(nU-i))
@table(4,2,nM,nU)
def MX(g: Nat, p: Nat, a: Nat, i: Nat) -> Real:
    return sum(XX(g,p,a,k)*MS(g,p,i,k) for k in range(nU))-2*GA(g,p,a,i)
def RF(g: Nat, p: Nat, a: Nat, b: Nat) -> Real:
    return T1(g,p,a,b)+(abs(dl0(g,p,min(a,b))) if a==b else 0)+sum(XX(g,p,a,i)*MX(g,p,b,i) for i in range(nU))
@table(4,2,nM,nM)
def RT(g: Nat, p: Nat, a: Nat, b: Nat) -> Real:
    return RF(g,p,a,b) if b<=a else 0
@table(4,2,nM,nM)
def RR(g: Nat, p: Nat, a: Nat, b: Nat) -> Real:
    return RT(g,p,max(a,b),min(a,b))
@table(4,2,nM,nP)
def Y1(g: Nat, p: Nat, b: Nat, c: Nat) -> Real:
    return RR(g,p,b,nP+c)+RR(g,p,b,c)*dd(c)
@table(4,2,nM,nK)
def Y2(g: Nat, p: Nat, b: Nat, j: Nat) -> Real:
    return RR(g,p,b,iK(j))*kk(g,j)
@table(4,2,nM,nO)
def Y3(g: Nat, p: Nat, b: Nat, j: Nat) -> Real:
    return sum(oq(g,p,j,c)*RR(g,p,b,c) for c in range(nM))
assert all(psd(nM,lambda a,b: RR(g,p,a,b)-(0.000000000000000000000000000001 if a==b else 0)) for g in range(4) for p in range(2))
assert all(psd(nM,lambda a,b: BB*RR(g,p,a,b)+2*sum(Y3(g,p,a,j)*Y3(g,p,b,j) for j in range(nO))-sum(RR(g,p,a,c)*Y1(g,p,b,c) for c in range(nP))-sum(RR(g,p,a,iK(j))*Y2(g,p,b,j) for j in range(nK))) for g in range(4) for p in range(2))
def JJ(g: Nat) -> Real:
    return sum(Jk(g,k)/Ck(k)/2-(18*ck(k)*rz(5) if k<nmk else 0) for k in range(nsh))+18*(BB+2*bb-2*(rz(0)+rz(1)))
def oo(g: Nat, p: Nat, j: Nat) -> Real:
    return sum(oq(g,p,j,a)*T1(g,p,a,b)*oq(g,p,j,b) for a in range(nM) for b in range(nM))
def Eel(g: Nat) -> Real:
    return -JJ(g)-sum(4*oo(g,t%2,t//2) for t in range(2*nO))
def dst(g: Nat, c: Nat, s: Nat, e: Nat, t: Nat) -> Real:
    return sqrt(sum((sg(s,d)*nu(g,c,d)-sg(t,d)*nu(g,e,d))**2 for d in range(3)))
def Enn(g: Nat) -> Real:
    return 8/dst(g,0,0,1,0)+64/dst(g,0,0,0,1)+8/dst(g,0,0,1,1)+8/dst(g,1,0,0,1)+1/dst(g,1,0,1,1)+8/dst(g,0,1,1,1)
assert -155.9804<=sum(show(min(Eel(g),0)+Enn(g)) for g in range(4))/4
```

The certificate's arrays, by value or by size: lal: 15; lck: 15; lms: 15; lmb: 36; mc: 36; lam: 15; lha: 15 × 16; hc: 15 × 16; hz0: 15 × 16; nh = [10, 10, 10, 10, 10, 7, 7, 5, 5, 5, 2, 2, 2, 2, 2]; vc: 60; va0: 60; vn: 60; lvl: 16; rz = [-0.27657374630036224, -0.007908952430036673, 0.03522406971354154, -0.0011744020464029333, 0.0, -7e-06]; par = [1e-06, 1e-06, -1.6607312068216509]; cc: 29; lca: 29; cn = [0, 0, 0, 0, 0, 0, 0, 0, 0, 0, 0, 0, 0, 0, 0, 0, 0, 0, 0, 1, 1, 1, 1, 1, 1, 1, 1, 1, 1]; ntg = [3339, 1115, 340, 301, 1171, 11322]; tg: 6 × 11323; lfe: 54; flo: 84; fln: 84; Af: 480 × 8 × 7 × 84; lgf: 28; Cm: 480 × 520; Dm: 520 × 520; Ud: 520 × 11; Vd: 520 × 345; fit: 54 × 9 × 28; Zd: 4 × 2 × 630 × 630; oq: 4 × 2 × 5 × 882; dl0: 4 × 2 × 882; ltt: 356; th = [-1.0471975511965976, -0.5235987755982988, 0.0, 0.5235987755982988]; kc0: 4 × 170; lsa: 4 × 246; sc0: 4 × 246 × 3; ex: 2925 × 3; ix: 25 × 25 × 25; dv: 455 × 455; lc: 3966 × 455; gc: 4 × 800 × 120; nr: 2142; r0: 2142; rs: 5396; rD: 5396; plo: 356 × 9; pln: 356 × 9; hw: 606838; hf: 606838; ht: 606838; hb: 4 × 2142 × 246; ho: 606838; hq: 5932314; rk: 2142; pq0: 8 × 4 × 246 × 246; qd: 4 × 240388; qo: 240388; mq: 19550428; rqB: 37648; rqA: 328492; ro: 62464; size: 32.

The calls to `show` printed:

```text
[0.0006041814997191992809952854 +/- 2.69e-24]
[-155.9857125871095760698849 +/- 1.44e-16]
[-155.9683214160760218705295 +/- 1.67e-16]
[-155.9717312314464419234904 +/- 1.67e-16]
[-155.9914025215646932689414 +/- 2.09e-16]
```

## Proof

Comments that start with `-->` or `/->` are Lean's own output: what is new in the first goal and its hypotheses before the next tactic, apart from very long entries. In them, … is a subterm that hasn't changed since that goal or hypothesis was last shown.

```lean
open MeasureTheory Finset
noncomputable section
set_option autoImplicit false
section
variable {E F : Type} [NormedAddCommGroup E] [NormedAddCommGroup F] {f g : E → ℝ}
structure Tmp (f : E → ℝ) : Prop where
  c : Continuous f
  b : ∃ (n : ℕ) (C : ℝ), 0 ≤ C ∧ ∀ x, |f x| ≤ C * (1+‖x‖)^n
structure Dec (f : E → ℝ) : Prop where
  c : Continuous f
  b : ∀ n : ℕ, ∃ C : ℝ, 0 ≤ C ∧ ∀ x, (1+‖x‖)^n * |f x| ≤ C
lemma Dec.bd (h : Dec f) : ∃ C, 0 ≤ C ∧ ∀ x, |f x| ≤ C := by simpa using h.b 0
lemma Dec.tcomp {g : F → E} (h : Dec f) (hg : Continuous g) : Tmp fun x => f (g x) := by
  obtain ⟨C,h0,hC⟩ := h.bd
  --> C : ℝ;  h0 : 0 ≤ C;  hC : ∀ (x : E), |f x| ≤ C
  exact ⟨h.c.comp hg, 0, C, h0, by simp [hC]⟩
lemma Dec.tmp (h : Dec f) : Tmp f := h.tcomp continuous_id
lemma Tmp.const (c : ℝ) : Tmp fun _ : E => c := ⟨continuous_const, 0, |c|, by simp⟩
lemma Tmp.norm : Tmp fun x : E => ‖x‖ := ⟨continuous_norm, 1, 1, by simp⟩
lemma Tmp.mul (h : Tmp f) (k : Tmp g) : Tmp fun x => f x * g x := by
  obtain ⟨c,n,C,h0,h⟩ := h; obtain ⟨d,m,D,k0,k⟩ := k
  --> c : Continuous f;  n : ℕ;  C : ℝ;  h0 : 0 ≤ C;  h : ∀ (x : E), |f x| ≤ C * (1 + ‖x‖) ^ n
  --> d : Continuous g;  m : ℕ;  D : ℝ;  k0 : 0 ≤ D;  k : ∀ (x : E), |g x| ≤ D * (1 + ‖x‖) ^ m
  refine ⟨c.mul d, n+m, C*D, by positivity, fun x => ?_⟩
  --> x : E  ⊢ |f x * g x| ≤ C * D * (1 + ‖x‖) ^ (n + m)
  grw [abs_mul, h x, k x]; apply le_of_eq; /-> ⊢ C * (1 + ‖x‖) ^ n * (D * (1 + ‖x‖) ^ m) = C * D * (1 + ‖x‖) ^ (n + m) -/ ring
lemma Tmp.add (h : Tmp f) (k : Tmp g) : Tmp fun x => f x + g x := by
  obtain ⟨c,n,C,h0,h⟩ := h; obtain ⟨d,m,D,k0,k⟩ := k
  --> c : Continuous f;  n : ℕ;  C : ℝ;  h0 : 0 ≤ C;  h : ∀ (x : E), |f x| ≤ C * (1 + ‖x‖) ^ n
  --> d : Continuous g;  m : ℕ;  D : ℝ;  k0 : 0 ≤ D;  k : ∀ (x : E), |g x| ≤ D * (1 + ‖x‖) ^ m
  refine ⟨c.add d, n+m, C+D, by positivity, fun x => ?_⟩
  --> x : E  ⊢ |f x + g x| ≤ (C + D) * (1 + ‖x‖) ^ (n + m)
  grw [abs_add_le, h x, k x, add_mul]; /-> ⊢ C * (1 + ‖x‖) ^ n + D * (1 + ‖x‖) ^ m ≤ C * (1 + ‖x‖) ^ (n + m) + D * (1 + ‖x‖) ^ (n + m) -/ gcongr <;> simp
lemma Tmp.neg (h : Tmp f) : Tmp fun x => -f x := by simpa using (Tmp.const (-1)).mul h
lemma Tmp.sub (h : Tmp f) (k : Tmp g) : Tmp fun x => f x - g x := h.add k.neg
lemma Tmp.pow (h : Tmp f) (n : ℕ) : Tmp fun x => f x ^ n := by
  induction n with
  --> ⊢ Tmp fun x => f x ^ 0
  | zero => simpa using Tmp.const 1
  --> i : Tmp fun x => f x ^ n  ⊢ Tmp fun x => f x ^ (n + 1)
  | succ n i => exact i.mul h
lemma Dec.zero : Dec fun _ : E => (0:ℝ) := ⟨continuous_const, fun _ => ⟨0, by simp⟩⟩
lemma Dec.add (h : Dec f) (k : Dec g) : Dec fun x => f x + g x := by
  refine ⟨h.c.add k.c, fun n => ?_⟩
  --> n : ℕ  ⊢ ∃ C, 0 ≤ C ∧ ∀ (x : E), (1 + ‖x‖) ^ n * |f x + g x| ≤ C
  obtain ⟨C,h0,h⟩ := h.b n; obtain ⟨D,k0,k⟩ := k.b n
  --> C : ℝ;  h0 : 0 ≤ C;  h : ∀ (x : E), (1 + ‖x‖) ^ n * |f x| ≤ C;  D : ℝ;  k0 : 0 ≤ D
  --> k : ∀ (x : E), (1 + ‖x‖) ^ n * |g x| ≤ D
  exact ⟨C+D, by positivity, fun x => by grw [abs_add_le, mul_add, h x, k x]⟩
lemma Dec.mul (h : Dec f) (k : Tmp g) : Dec fun x => f x * g x := by
  refine ⟨h.c.mul k.c, fun n => ?_⟩
  --> n : ℕ  ⊢ ∃ C, 0 ≤ C ∧ ∀ (x : E), (1 + ‖x‖) ^ n * |f x * g x| ≤ C
  obtain ⟨m,D,k0,k⟩ := k.b; obtain ⟨C,h0,h⟩ := h.b (n+m)
  --> m : ℕ;  D : ℝ;  k0 : 0 ≤ D;  k : ∀ (x : E), |g x| ≤ D * (1 + ‖x‖) ^ m;  C : ℝ;  h0 : 0 ≤ C
  --> h : ∀ (x : E), (1 + ‖x‖) ^ (n + m) * |f x| ≤ C
  exact ⟨C*D, by positivity, fun x => by grw [abs_mul, k x, ← h x]; apply le_of_eq; /-> x : E  ⊢ (1 + ‖x‖) ^ n * (|f x| * (D * (1 + ‖x‖) ^ m)) = (1 + ‖x‖) ^ (n + m) * |f x| * D -/ ring⟩
lemma Dec.mul' (h : Dec f) (k : Tmp g) : Dec fun x => g x * f x := by simpa [mul_comm] using h.mul k
lemma Dec.neg (h : Dec f) : Dec fun x => -f x := by simpa using h.mul (.const (-1))
lemma Dec.sub (h : Dec f) (k : Dec g) : Dec fun x => f x - g x := h.add k.neg
lemma Dec.div (h : Dec f) (c : ℝ) : Dec fun x => f x / c := h.mul (.const _)
lemma Dec.sq (h : Dec f) : Dec fun x => f x ^ 2 := by simpa [pow_two] using h.mul h.tmp
lemma Dec.sum {ι : Type} {s : Finset ι} {f : ι → E → ℝ} (h : ∀ i ∈ s, Dec (f i)) : Dec fun x => ∑ i ∈ s, f i x := by
  rw [← Finset.sum_fn]; exact Finset.sum_induction _ Dec (fun _ _ => Dec.add) .zero h
lemma Dec.mono (h : Dec f) (c : Continuous g) (k : ∀ x, |g x| ≤ |f x|) : Dec g := by
  refine ⟨c, fun n => ?_⟩
  --> n : ℕ  ⊢ ∃ C, 0 ≤ C ∧ ∀ (x : E), (1 + ‖x‖) ^ n * |g x| ≤ C
  obtain ⟨C,h0,h⟩ := h.b n
  --> C : ℝ;  h0 : 0 ≤ C;  h : ∀ (x : E), (1 + ‖x‖) ^ n * |f x| ≤ C
  exact ⟨C,h0,fun x => by grw [k x, h x]⟩
lemma Dec.comp {g : F → E} (h : Dec f) (c : Continuous g) (k : ∀ x, ‖x‖ ≤ ‖g x‖) : Dec fun x => f (g x) := by
  refine ⟨h.c.comp c, fun n => ?_⟩
  --> n : ℕ  ⊢ ∃ C, 0 ≤ C ∧ ∀ (x : F), (1 + ‖x‖) ^ n * |f (g x)| ≤ C
  obtain ⟨C,h0,h⟩ := h.b n
  --> C : ℝ;  h0 : 0 ≤ C;  h : ∀ (x : E), (1 + ‖x‖) ^ n * |f x| ≤ C
  exact ⟨C,h0,fun x => by grw [k x, h]⟩
lemma Dec.tens {g : F → ℝ} (h : Dec f) (k : Dec g) : Dec fun p : E × F => f p.1 * g p.2 := by
  refine ⟨h.c.fst'.mul k.c.snd', fun n => ?_⟩
  --> n : ℕ  ⊢ ∃ C, 0 ≤ C ∧ ∀ (x : E × F), (1 + ‖x‖) ^ n * |f x.1 * g x.2| ≤ C
  obtain ⟨C,h0,h⟩ := h.b n; obtain ⟨D,k0,k⟩ := k.b n
  --> C : ℝ;  h0 : 0 ≤ C;  h : ∀ (x : E), (1 + ‖x‖) ^ n * |f x| ≤ C;  D : ℝ;  k0 : 0 ≤ D
  --> k : ∀ (x : F), (1 + ‖x‖) ^ n * |g x| ≤ D
  refine ⟨C*D, by positivity, fun x => ?_⟩
  --> x : E × F  ⊢ (1 + ‖x‖) ^ n * |f x.1 * g x.2| ≤ C * D
  have : 1+‖x‖ ≤ (1+‖x.1‖)*(1+‖x.2‖) := by
    have : ‖x‖ ≤ ‖x.1‖+‖x.2‖ := by simp [Prod.norm_def]
    nlinarith [norm_nonneg x.1, norm_nonneg x.2]
  grw [this, ← h x.1, ← k x.2, abs_mul, mul_pow]; apply le_of_eq; /-> ⊢ (1 + ‖x.1‖) ^ n * (1 + ‖x.2‖) ^ n * (|f x.1| * |g x.2|) = (1 + ‖x.1‖) ^ n * |f x.1| * ((1 + ‖x.2‖) ^ n * |g x.2|) -/ ring
lemma Dec.cpt (c : Continuous f) (h : HasCompactSupport f) : Dec f := by
  refine ⟨c, fun n => ?_⟩
  --> n : ℕ  ⊢ ∃ C, 0 ≤ C ∧ ∀ (x : E), (1 + ‖x‖) ^ n * |f x| ≤ C
  obtain ⟨C,hC⟩ := (h.abs.mul_left (f := fun x => (1+‖x‖)^n)).exists_bound_of_continuous (Continuous.mul (by fun_prop) c.abs)
  --> C : ℝ;  hC : ∀ (x : E), ‖((fun x => (1 + ‖x‖) ^ n) * |f|) x‖ ≤ C
  exact ⟨C, (norm_nonneg _).trans (hC 0), fun x => (le_abs_self _).trans (hC x)⟩
lemma Tmp.co (d : Fin 3) : Tmp fun x : Space => x d :=
  ⟨by fun_prop, 1, 1, by simp, fun x => (PiLp.norm_apply_le x d).trans (by simp)⟩
lemma Tmp.co2 (d : Fin 3) : Tmp fun x : Space × Space => x.2 d :=
  ⟨by fun_prop, 1, 1, by simp, fun x => (PiLp.norm_apply_le x.2 d).trans ((norm_snd_le x).trans (by simp))⟩
variable [NormedSpace ℝ E]
def DD (v : E) (f f' : E → ℝ) := ∀ x, HasDerivAt (fun t : ℝ => f (x+t•v)) (f' x) 0
lemma DD.mul {v : E} {f' g'} (h : DD v f f') (k : DD v g g') : DD v (fun x => f x * g x) fun x => f' x * g x + f x * g' x :=
  fun x => by simpa using (h x).fun_mul (k x)
lemma DD.cg {v : E} {f'} (h : DD v f f') (k : ∀ x, f' x = g x) : DD v f g := funext k ▸ h
variable [FiniteDimensional ℝ E] [MeasurableSpace E] [BorelSpace E] {μ : Measure E} [μ.IsAddHaarMeasure]
lemma intw : Integrable (fun x : E => 1/(1+‖x‖)^(Module.finrank ℝ E+1)) μ := by
  refine (integrable_one_add_norm (μ := μ) (r := (Module.finrank ℝ E+1:ℕ)) (by simp)).congr (.of_forall fun x => ?_)
  --> x : E
  --> ⊢ (fun x => (1 + ‖x‖) ^ (-↑(Module.finrank ℝ E + 1))) x = (fun x => 1 / (1 + ‖x‖) ^ (Module.finrank ℝ E + 1)) x
  dsimp only; /-> ⊢ (1 + ‖x‖) ^ (-↑(Module.finrank ℝ E + 1)) = 1 / (1 + ‖x‖) ^ (Module.finrank ℝ E + 1) -/ rw [Real.rpow_neg (by positivity), Real.rpow_natCast, one_div]
lemma Dec.int (h : Dec f) : Integrable f μ := by
  obtain ⟨C,h0,k⟩ := h.b (Module.finrank ℝ E+1)
  --> C : ℝ;  h0 : 0 ≤ C;  k : ∀ (x : E), (1 + ‖x‖) ^ (Module.finrank ℝ E + 1) * |f x| ≤ C
  refine (intw.const_mul C).mono' h.c.aestronglyMeasurable (.of_forall fun x => ?_)
  --> x : E  ⊢ ‖f x‖ ≤ C * (1 / (1 + ‖x‖) ^ (Module.finrank ℝ E + 1))
  rw [mul_one_div, le_div_iff₀' (by positivity)]; /-> ⊢ (1 + ‖x‖) ^ (Module.finrank ℝ E + 1) * ‖f x‖ ≤ C -/ exact k x
lemma Dec.integ {f : F × E → ℝ} (h : Dec f) : Dec fun x => ∫ y, f (x,y) ∂μ := by
  have k (n : ℕ) : ∃ b : E → ℝ, Integrable b μ ∧ ∀ x y, ‖(1+‖x‖)^n * f (x,y)‖ ≤ b y := by
    obtain ⟨C,h0,k⟩ := h.b (Module.finrank ℝ E+1+n)
    --> C : ℝ;  h0 : 0 ≤ C;  k : ∀ (x : F × E), (1 + ‖x‖) ^ (Module.finrank ℝ E + 1 + n) * |f x| ≤ C
    refine ⟨_, intw.const_mul C, fun x y => ?_⟩
    --> x : F;  y : E  ⊢ ‖(1 + ‖x‖) ^ n * f (x, y)‖ ≤ C * (1 / (1 + ‖y‖) ^ (Module.finrank ℝ E + 1))
    rw [mul_one_div, le_div_iff₀' (by positivity), norm_mul, Real.norm_of_nonneg (by positivity), Real.norm_eq_abs]
    --> ⊢ (1 + ‖y‖) ^ (Module.finrank ℝ E + 1) * ((1 + ‖x‖) ^ n * |f (x, y)|) ≤ C
    grw [← k (x,y)]; rw [pow_add _ _ n, mul_assoc]; /-> ⊢ … ≤ (1 + ‖(x, y)‖) ^ (Module.finrank ℝ E + 1) * ((1 + ‖(x, y)‖) ^ n * |f (x, y)|) -/ gcongr <;> simp
  constructor
  --> ⊢ Continuous fun x => ∫ (y : E), f (x, y) ∂μ
  · obtain ⟨b,i,k⟩ := k 0
    --> b : E → ℝ;  i : Integrable b μ;  k : ∀ (x : F) (y : E), ‖(1 + ‖x‖) ^ 0 * f (x, y)‖ ≤ b y
    have := h.c
    --> this : Continuous f
    exact continuous_of_dominated (fun x => Continuous.aestronglyMeasurable (by fun_prop)) (fun x => .of_forall fun y => by simpa using k x y) i (.of_forall fun y => by fun_prop)
  --> ⊢ ∀ (n : ℕ), ∃ C, 0 ≤ C ∧ ∀ (x : F), (1 + ‖x‖) ^ n * |∫ (y : E), f (x, y) ∂μ| ≤ C
  · intro n
    --> n : ℕ
    obtain ⟨b,i,k⟩ := k n
    --> b : E → ℝ;  i : Integrable b μ;  k : ∀ (x : F) (y : E), ‖(1 + ‖x‖) ^ n * f (x, y)‖ ≤ b y
    have l x := norm_integral_le_of_norm_le i (.of_forall (k x))
    --> l : ∀ (x : F), ‖∫ (x_1 : E), (1 + ‖x‖) ^ n * f (x, x_1) ∂μ‖ ≤ ∫ (x : E), b x ∂μ
    refine ⟨_, (norm_nonneg _).trans (l 0), fun x => le_trans ?_ (l x)⟩
    --> x : F  ⊢ (1 + ‖x‖) ^ n * |∫ (y : E), f (x, y) ∂μ| ≤ ‖∫ (x_1 : E), (1 + ‖x‖) ^ n * f (x, x_1) ∂μ‖
    rw [integral_const_mul, norm_mul, Real.norm_of_nonneg (by positivity)]; /-> ⊢ (1 + ‖x‖) ^ n * |∫ (y : E), f (x, y) ∂μ| ≤ (1 + ‖x‖) ^ n * ‖∫ (a : E), f (x, a) ∂μ‖ -/ rfl
lemma iadd (h : Dec f) (k : Dec g) : ∫ x, f x + g x ∂μ = ∫ x, f x ∂μ + ∫ x, g x ∂μ := integral_add h.int k.int
lemma isub (h : Dec f) (k : Dec g) : ∫ x, f x - g x ∂μ = ∫ x, f x ∂μ - ∫ x, g x ∂μ := integral_sub h.int k.int
lemma isum {ι : Type} {s : Finset ι} {f : ι → E → ℝ} (h : ∀ i ∈ s, Dec (f i)) : ∫ x, ∑ i ∈ s, f i x ∂μ = ∑ i ∈ s, ∫ x, f i x ∂μ :=
  integral_finset_sum _ fun i k => (h i k).int
lemma imono (l : ∀ x, f x ≤ g x) (h : Dec f) (k : Dec g) : ∫ x, f x ∂μ ≤ ∫ x, g x ∂μ := integral_mono h.int k.int l
lemma DD.ibp {v : E} (d : DD v f g) (h : Dec f) (k : Dec g) : ∫ x, g x ∂μ = 0 := by
  simpa using integral_bilinear_hasLineDerivAt_right_eq_neg_left_of_integrable (μ := μ) (f := fun _ => (1:ℝ)) (f' := fun _ => 0) (g := f) (g' := g) (v := v) (B := ContinuousLinearMap.mul ℝ ℝ) (by simp) (by simpa using k.int) (by simpa using h.int) (fun _ _ => hasDerivAt_const _ _) fun x _ => d x
end
lemma icg {E : Type} [MeasurableSpace E] {μ : Measure E} {f g : E → ℝ} (h : ∀ x, f x = g x) : ∫ x, f x ∂μ = ∫ x, g x ∂μ := by simp only [h]
def G (a : ℝ) (C x : Space) := Real.exp (-a*‖x-C‖^2)
lemma Gpos (a C x) : 0 < G a C x := Real.exp_pos _
lemma Gle {a} (h : 0 ≤ a) (C x) : G a C x ≤ 1 := by simp [G]; positivity
@[fun_prop] lemma Gc (a C) : Continuous (G a C) := by unfold G; fun_prop
lemma Tmp.ga {a C} (h : 0 ≤ a) : Tmp (G a C) := ⟨Gc _ _, 0, 1, by simp [abs_of_pos (Gpos _ _ _), Gle h]⟩
lemma Dec.ga {a C} (h : 0 < a) : Dec (G a C) := by
  refine ⟨Gc _ _, fun n => ⟨Real.exp (n*‖C‖+n^2/a), by positivity, fun x => ?_⟩⟩
  --> n : ℕ;  x : Space  ⊢ (1 + ‖x‖) ^ n * |G a C x| ≤ Real.exp (↑n * ‖C‖ + ↑n ^ 2 / a)
  grw [add_comm 1, Real.add_one_le_exp, abs_of_pos (Gpos _ _ _), G, ← Real.exp_nat_mul, ← Real.exp_add, Real.exp_le_exp, norm_le_insert' x C]
  --> ⊢ ↑n * (‖C‖ + ‖x - C‖) + -a * ‖x - C‖ ^ 2 ≤ ↑n * ‖C‖ + ↑n ^ 2 / a
  have : n*‖x-C‖-a*‖x-C‖^2 ≤ n^2/a := by rw [le_div_iff₀ h]; /-> ⊢ (↑n * ‖x - C‖ - a * ‖x - C‖ ^ 2) * a ≤ ↑n ^ 2 -/ nlinarith [sq_nonneg (a*‖x-C‖-n/2), sq_nonneg (n:ℝ)]
  linarith
def ee (d : Fin 3) : Space := EuclideanSpace.single d 1
def pd (d : Fin 3) (f : Space → ℝ) (x : Space) := fderiv ℝ f x (ee d)
structure Nice (f : Space → ℝ) : Prop where
  df : Differentiable ℝ f
  d : Dec f
  p : ∀ d, Dec (pd d f)
lemma Nice.dd {f} (h : Nice f) (d) : DD (ee d) f (pd d f) := fun x => (h.df x).hasFDerivAt.hasLineDerivAt _
lemma DD.pd {f g d} (h : DD (ee d) f g) (k : Differentiable ℝ f) : pd d f = g :=
  funext fun x => HasDerivAt.unique ((k x).hasFDerivAt.hasLineDerivAt _) (h x)
syntax "dec" : tactic
syntax "tmp" : tactic
syntax "dec0" : tactic
macro "hyp" : tactic => `(tactic| with_reducible solve_by_elim -exfalso -symm -constructor -intro (maxDepth := 2) only [*])
macro "ap " t:term : tactic => `(tactic| with_reducible apply $t)
macro_rules | `(tactic| dec0) => `(tactic| first | (ap Dec.ga; first | hyp | positivity) | (ap Nice.p; hyp) | (ap Nice.d; with_reducible assumption))
macro_rules | `(tactic| dec) => `(tactic| first
  | hyp | (ap Dec.add <;> dec) | (ap Dec.sub <;> dec) | (ap Dec.neg; dec) | (ap Dec.div; dec) | (ap Dec.sq; dec) | (ap Dec.sum; intro _ _; dec)
  | (ap Dec.mul'; (· dec); tmp) | (ap Dec.mul; (· dec); tmp) | ap Dec.zero | (dec0; done) | ((with_reducible intro _ _); dec))
macro_rules | `(tactic| tmp) => `(tactic| first
  | ap Tmp.const | hyp | (ap Tmp.add <;> tmp) | (ap Tmp.sub <;> tmp) | (ap Tmp.mul <;> tmp) | (ap Tmp.neg; tmp) | (ap Tmp.pow; tmp)
  | ap Tmp.co | ap Tmp.co2 | ap Tmp.norm | (ap Dec.tmp; dec) | (ap Dec.tcomp; (· dec); fun_prop))
macro "ilin" l:(Lean.Parser.Tactic.location)? : tactic => `(tactic| simp (disch := dec) only [iadd, isub, isum, integral_const_mul, integral_neg, integral_div, integral_zero] $[$l]?)
lemma nsq (x C : Space) : ‖x-C‖^2 = (x 0-C 0)^2+(x 1-C 1)^2+(x 2-C 2)^2 := by
  simp [EuclideanSpace.norm_sq_eq, Fin.sum_univ_three]
lemma DD.co (d e : Fin 3) (c : ℝ) : DD (ee d) (fun x => x e - c) fun _ => if e = d then 1 else 0 := fun x => by
  --> ⊢ HasDerivAt (fun t => (fun x => x.ofLp e - c) (x + t • ee d)) ((fun x => if e = d then 1 else 0) x) 0
  by_cases h : e = d <;> simp [ee, h, hasDerivAt_const]
  --> h : e = d  ⊢ HasDerivAt (HAdd.hAdd (x.ofLp d)) 1 0
  exact (hasDerivAt_id' _).const_add _
lemma DD.sq (d) (C : Space) : DD (ee d) (fun x => ‖x-C‖^2) fun x => 2*(x d-C d) := fun x => by
  --> ⊢ HasDerivAt (fun t => (fun x => ‖x - C‖ ^ 2) (x + t • ee d)) ((fun x => 2 * (x.ofLp d - C.ofLp d)) x) 0
  simp only [nsq]
  --> ⊢ HasDerivAt (fun t => ((x + t • ee d).ofLp 0 - C.ofLp 0) ^ 2 + ((x + t • ee d).ofLp 1 - C.ofLp 1) ^ 2 + ((x + t • ee d).ofLp 2 - C.ofLp 2) ^ 2) (2 * (x.ofLp d - C.ofLp d)) 0
  have h e := (DD.co d e (C e) x).fun_pow 2
  --> h : ∀ (e : Fin 3), HasDerivAt (fun i => (fun x => x.ofLp e - C.ofLp e) (x + i • ee d) ^ 2) (↑2 * (fun x => x.ofLp e - C.ofLp e) (x + 0 • ee d) ^ (2 - 1) * (fun x => if e = d then 1 else 0) x) 0
  refine (((h 0).fun_add (h 1)).fun_add (h 2)).congr_deriv ?_
  --> ⊢ ↑2 * (fun x => x.ofLp 0 - C.ofLp 0) (x + 0 • ee d) ^ (2 - 1) * (fun x => if 0 = d then 1 else 0) x + ↑2 * (fun x => x.ofLp 1 - C.ofLp 1) (x + 0 • ee d) ^ (2 - 1) * (fun x => if 1 = d then 1 else 0) x + ↑2 * (fun x => x.ofLp 2 - C.ofLp 2) (x + 0 • ee d) ^ (2 - 1) * (fun x => if 2 = d then 1 else 0) x = 2 * (x.ofLp d - C.ofLp d)
  fin_cases d <;> simp
lemma DD.ga (d a C) : DD (ee d) (G a C) fun x => -2*a*(x d-C d)*G a C x := fun x =>
  ((DD.sq d C x).const_mul (-a)).exp.congr_deriv (by simp [G]; /-> ⊢ Real.exp (-(a * ‖x - C‖ ^ 2)) * (a * (2 * (x.ofLp d - C.ofLp d))) = 2 * a * (x.ofLp d - C.ofLp d) * Real.exp (-(a * ‖x - C‖ ^ 2)) -/ ring)
def gr (f : Space → ℝ) (x) := ∑ d, pd d f x ^ 2
lemma gr0 (f x) : 0 ≤ gr f x := by unfold gr; /-> ⊢ 0 ≤ ∑ d, pd d f x ^ 2 -/ positivity
lemma Nice.g {f} (h : Nice f) : Dec (gr f) := by unfold gr; /-> ⊢ Dec fun x => ∑ d, pd d f x ^ 2 -/ dec
macro_rules | `(tactic| dec0) => `(tactic| (ap Nice.g; hyp))
lemma Nice.pdl {f g} (h : Nice f) (k : Nice g) (c : ℝ) (d) : pd d (fun x => f x + c*g x) = fun x => pd d f x + c*pd d g x :=
  DD.pd (fun x => (h.dd d x).fun_add ((k.dd d x).const_mul c)) (h.df.add (k.df.const_mul c))
lemma Nice.lin {f g} (h : Nice f) (k : Nice g) (c : ℝ) : Nice fun x => f x + c*g x :=
  ⟨h.df.add (k.df.const_mul c), by dec, fun d => by rw [h.pdl k]; /-> ⊢ Dec fun x => pd d f x + c * pd d g x -/ dec⟩
lemma tinv (C : Space) {δ : ℝ} (h : 0 < δ) : Tmp fun x => (‖x-C‖^2+δ)⁻¹ :=
  ⟨Continuous.inv₀ (by fun_prop) fun x => by positivity, 0, δ⁻¹, by positivity, fun x => by
    --> ⊢ |(‖x - C‖ ^ 2 + δ)⁻¹| ≤ δ⁻¹ * (1 + ‖x‖) ^ 0
    rw [abs_of_pos (by positivity), pow_zero, mul_one]; gcongr; /-> ⊢ δ ≤ ‖x - C‖ ^ 2 + δ -/ simp⟩
lemma hardy {f} (h : Nice f) (C : Space) {δ : ℝ} (hδ : 0 < δ) : ∫ x, (‖x-C‖^2+δ)⁻¹ * f x^2 ≤ 4*∫ x, gr f x := by
  have t := tinv C hδ
  --> t : Tmp fun x => (‖x - C‖ ^ 2 + δ)⁻¹
  let w (d) (x : Space) := ((‖x-C‖^2+δ)⁻¹-2*(x d-C d)^2*(‖x-C‖^2+δ)⁻¹^2)*f x^2+2*(x d-C d)*(‖x-C‖^2+δ)⁻¹*f x*pd d f x
  have dw d : Dec (w d) := by unfold w; /-> ⊢ Dec fun x => ((‖x - C‖ ^ 2 + δ)⁻¹ - 2 * (x.ofLp d - C.ofLp d) ^ 2 * (‖x - C‖ ^ 2 + δ)⁻¹ ^ 2) * f x ^ 2 + 2 * (x.ofLp d - C.ofLp d) * (‖x - C‖ ^ 2 + δ)⁻¹ * f x * pd d f x -/ dec
  have z d : ∫ x, w d x = 0 := by
    have : DD (ee d) (fun x => (‖x-C‖^2+δ)⁻¹) _ := fun x => ((DD.sq d C x).add_const δ).fun_inv (by positivity)
    --> this : DD (ee d) (fun x => (‖x - C‖ ^ 2 + δ)⁻¹) fun x => -(fun x => 2 * (x.ofLp d - C.ofLp d)) x / ((fun x => ‖x - C‖ ^ 2) (x + 0 • ee d) + δ) ^ 2
    refine ((((DD.co d d (C d)).mul this).mul ((h.dd d).mul (h.dd d))).cg fun x => ?_).ibp (by dec) (dw d)
    --> x : Space
    --> ⊢ ((if d = d then 1 else 0) * (‖x - C‖ ^ 2 + δ)⁻¹ + (x.ofLp d - C.ofLp d) * (-(fun x => 2 * (x.ofLp d - C.ofLp d)) x / ((fun x => ‖x - C‖ ^ 2) (x + 0 • ee d) + δ) ^ 2)) * (f x * f x) + (x.ofLp d - C.ofLp d) * (‖x - C‖ ^ 2 + δ)⁻¹ * (pd d f x * f x + f x * pd d f x) = w d x
    simp [w]; /-> ⊢ ((‖x - C‖ ^ 2 + δ)⁻¹ + (x.ofLp d - C.ofLp d) * (-(2 * (x.ofLp d - C.ofLp d)) / (‖x - C‖ ^ 2 + δ) ^ 2)) * (f x * f x) + … = ((‖x - C‖ ^ 2 + δ)⁻¹ - 2 * (x.ofLp d - C.ofLp d) ^ 2 * ((‖x - C‖ ^ 2 + δ) ^ 2)⁻¹) * f x ^ 2 + 2 * (x.ofLp d - C.ofLp d) * (‖x - C‖ ^ 2 + δ)⁻¹ * f x * pd d f x -/ ring
  have l x : (‖x-C‖^2+δ)⁻¹ * f x^2 ≤ 4*gr f x+2*∑ d, w d x := by
    have : ‖x-C‖^2*(‖x-C‖^2+δ)⁻¹ ≤ 1 := div_le_one_of_le₀ (by linarith) (by positivity)
    have p : 0 ≤ (‖x-C‖^2+δ)⁻¹*f x^2 := by positivity
    simp only [w, gr, Fin.sum_univ_three]
    generalize (‖x-C‖^2+δ)⁻¹ = s at *
    --> s : ℝ;  this : ‖x - C‖ ^ 2 * s ≤ 1;  p : 0 ≤ s * f x ^ 2
    --> ⊢ s * f x ^ 2 ≤ 4 * (pd 0 f x ^ 2 + pd 1 f x ^ 2 + pd 2 f x ^ 2) + 2 * ((s - 2 * (x.ofLp 0 - C.ofLp 0) ^ 2 * s ^ 2) * f x ^ 2 + 2 * (x.ofLp 0 - C.ofLp 0) * s * f x * pd 0 f x + ((s - 2 * (x.ofLp 1 - C.ofLp 1) ^ 2 * s ^ 2) * f x ^ 2 + 2 * (x.ofLp 1 - C.ofLp 1) * s * f x * pd 1 f x) + ((s - 2 * (x.ofLp 2 - C.ofLp 2) ^ 2 * s ^ 2) * f x ^ 2 + 2 * (x.ofLp 2 - C.ofLp 2) * s * f x * pd 2 f x))
    rw [nsq] at this
    --> this : ((x.ofLp 0 - C.ofLp 0) ^ 2 + (x.ofLp 1 - C.ofLp 1) ^ 2 + (x.ofLp 2 - C.ofLp 2) ^ 2) * s ≤ 1
    have q d := sq_nonneg (2*pd d f x+(x d-C d)*s*f x)
    --> q : ∀ (d : Fin 3), 0 ≤ (2 * pd d f x + (x.ofLp d - C.ofLp d) * s * f x) ^ 2
    linarith [q 0, q 1, q 2, mul_le_mul_of_nonneg_right this p]
  clear_value w
  have := imono (μ := volume) l (by dec) (by dec)
  --> this : ∫ (x : Space), (‖x - C‖ ^ 2 + δ)⁻¹ * f x ^ 2 ≤ ∫ (x : Space), 4 * gr f x + 2 * ∑ d, w d x
  ilin at this; /-> this : ∫ (x : Space), (‖x - C‖ ^ 2 + δ)⁻¹ * f x ^ 2 ≤ (4 * ∫ (a : Space), gr f a) + 2 * ∑ i, ∫ (x : Space), w i x -/ simpa [z] using this
lemma hardyG {f} (h : Nice f) (C : Space) {a : ℝ} (ha : 0 < a) : ∫ x, G a C x * f x^2 ≤ 1.6/a*∫ x, gr f x := by
  have hδ : 0 < 0.05/a := by positivity
  have t := tinv C hδ
  --> t : Tmp fun x => (‖x - C‖ ^ 2 + 5e-2 / a)⁻¹
  have l x : G a C x * f x^2 ≤ 0.4/a*((‖x-C‖^2+0.05/a)⁻¹ * f x^2) := by
    rw [← mul_assoc]; gcongr
    --> ⊢ G a C x ≤ 0.4 / a * (‖x - C‖ ^ 2 + 5e-2 / a)⁻¹
    have e : 2.5 ≤ Real.exp 0.95 := le_trans (by norm_num [sum_range_succ, Nat.factorial]) (Real.sum_le_exp_of_nonneg (by norm_num) 4)
    have := mul_le_mul (Real.add_one_le_exp (a*‖x-C‖^2-0.95)) e (by norm_num) (by positivity)
    --> this : (a * ‖x - C‖ ^ 2 - 0.95 + 1) * 2.5 ≤ Real.exp (a * ‖x - C‖ ^ 2 - 0.95) * Real.exp 0.95
    rw [← Real.exp_add, sub_add_cancel] at this
    --> this : (a * ‖x - C‖ ^ 2 - 0.95 + 1) * 2.5 ≤ Real.exp (a * ‖x - C‖ ^ 2)
    rw [G, neg_mul, Real.exp_neg]; field_simp; /-> ⊢ a * ‖x - C‖ ^ 2 + 5e-2 ≤ Real.exp (a * ‖x - C‖ ^ 2) * 0.4 -/ linarith
  grw [imono l (by dec) (by dec), integral_const_mul, hardy h C hδ]; apply le_of_eq; /-> ⊢ 0.4 / a * (4 * ∫ (x : Space), gr f x) = 1.6 / a * ∫ (x : Space), gr f x -/ ring
instance hprod : (volume : Measure (Space × Space)).IsAddHaarMeasure := Measure.prod.instIsAddHaarMeasure _ _
def rot2 (c s : ℝ) (p : Space × Space) : Space × Space := (c•p.1+s•p.2, c•p.2-s•p.1)
lemma rot2n {c s : ℝ} (h : c^2+s^2=1) (p) : ‖(rot2 c s p).1‖^2+‖(rot2 c s p).2‖^2 = ‖p.1‖^2+‖p.2‖^2 := by
  simp [rot2, EuclideanSpace.norm_sq_eq, Fin.sum_univ_three]; /-> ⊢ (c * p.1.ofLp 0 + s * p.2.ofLp 0) ^ 2 + (c * p.1.ofLp 1 + s * p.2.ofLp 1) ^ 2 + (c * p.1.ofLp 2 + s * p.2.ofLp 2) ^ 2 + ((c * p.2.ofLp 0 - s * p.1.ofLp 0) ^ 2 + (c * p.2.ofLp 1 - s * p.1.ofLp 1) ^ 2 + (c * p.2.ofLp 2 - s * p.1.ofLp 2) ^ 2) = p.1.ofLp 0 ^ 2 + p.1.ofLp 1 ^ 2 + p.1.ofLp 2 ^ 2 + (p.2.ofLp 0 ^ 2 + p.2.ofLp 1 ^ 2 + p.2.ofLp 2 ^ 2) -/ grind
lemma rot2i {c s : ℝ} (h : c^2+s^2=1) (f : _ → ℝ) : ∫ p, f (rot2 c s p) = ∫ p, f p := by
  let L : WithLp 2 (Space × Space) →ₗᵢ[ℝ] WithLp 2 (Space × Space) :=
   {toFun := fun p => WithLp.toLp 2 (rot2 c s p.ofLp)
    map_add' := fun x y => by rw [← WithLp.toLp_add]; congr 1; simp [rot2]; /-> x y : WithLp 2 (Space × Space)  ⊢ c • x.fst + c • y.fst + (s • x.snd + s • y.snd) = c • x.fst + s • x.snd + (c • y.fst + s • y.snd) ∧ c • x.snd + c • y.snd - (s • x.fst + s • y.fst) = c • x.snd - s • x.fst + (c • y.snd - s • y.fst) -/ constructor <;> module
    map_smul' := fun x y => by rw [← WithLp.toLp_smul]; congr 1; simp [rot2]; /-> x : ℝ;  y : WithLp 2 (Space × Space)  ⊢ c • x • y.fst + s • x • y.snd = x • c • y.fst + x • s • y.snd ∧ c • x • y.snd - s • x • y.fst = x • (c • y.snd - s • y.fst) -/ constructor <;> module
    norm_map' := fun x => by simp only [WithLp.prod_norm_eq_of_L2]; congr 1; exact rot2n h _}
  have e (f : _ → ℝ) := (WithLp.volume_preserving_symm_measurableEquiv_toLp_prod Space Space).integral_comp' f
  --> e : ∀ (f : Space × Space → ℝ), ∫ (x : WithLp 2 (Space × Space)), f ((MeasurableEquiv.toLp 2 (Space × Space)).symm x) ∂volume = ∫ (y : Space × Space), f y ∂volume
  rw [← e, ← e f]
  --> ⊢ ∫ (x : WithLp 2 (Space × Space)), f (rot2 c s ((MeasurableEquiv.toLp 2 (Space × Space)).symm x)) ∂volume = ∫ (x : WithLp 2 (Space × Space)), f ((MeasurableEquiv.toLp 2 (Space × Space)).symm x) ∂volume
  exact MeasureTheory.integral_comp (L.toLinearIsometryEquiv rfl) (fun p => f p.ofLp)
lemma poin0 {f} (h : Nice f) {a : ℝ} (ha : 0 < a) :
    (∫ x, G a 0 x * f x^2)*(∫ x, G a 0 x) ≤ (∫ x, G a 0 x * f x)^2 + (∫ x, G a 0 x * gr f x)*(∫ x, G a 0 x)/(2*a) := by
  obtain ⟨w,hw⟩ : ∃ w, w = fun p : Space × Space => G a 0 p.1 * G a 0 p.2 := ⟨_,rfl⟩
  have dw : Dec w := hw ▸ (Dec.ga ha).tens (.ga ha)
  have w0 p : 0 < w p := hw ▸ mul_pos (Gpos ..) (Gpos ..)
  have ri (t) (F : _ → ℝ) : ∫ p, w p * F (rot2 (Real.cos t) (Real.sin t) p) = ∫ p, w p * F p := by
    rw [← rot2i (Real.cos_sq_add_sin_sq t) fun p => w p * F p]
    --> ⊢ … = ∫ (p : Space × Space), w (rot2 (Real.cos t) (Real.sin t) p) * F (rot2 (Real.cos t) (Real.sin t) p)
    simp only [hw, G, ← Real.exp_add, sub_zero, ← mul_add, rot2n (Real.cos_sq_add_sin_sq t)]
  have pr (u v : Space → ℝ) : ∫ p, w p * (u p.1 * v p.2) = (∫ x, G a 0 x*u x)*∫ x, G a 0 x*v x := by
    rw [← integral_prod_mul, hw]; /-> ⊢ ∫ (p : Space × Space), (fun p => G a 0 p.1 * G a 0 p.2) p * (u p.1 * v p.2) = ∫ (z : Space × Space), G a 0 z.1 * u z.1 * (G a 0 z.2 * v z.2) ∂volume.prod volume -/ exact icg fun p => by ring
  have p1 (u : Space → ℝ) : ∫ p, w p * u p.1 = (∫ x, G a 0 x*u x)*∫ x, G a 0 x := by simpa using pr u 1
  have c0 := h.d.c
  --> c0 : Continuous f
  have c1 d := (h.p d).c
  --> c1 : ∀ (d : Fin 3), Continuous (pd d f)
  let r (t p) := rot2 (Real.cos t) (Real.sin t) p
  have rc t : Continuous (r t) := by unfold r rot2; /-> ⊢ Continuous fun p => (Real.cos t • p.1 + Real.sin t • p.2, Real.cos t • p.2 - Real.sin t • p.1) -/ fun_prop
  have D t : HasDerivAt (fun t => ∫ p, w p*(f p.1*f (r t p).1)) (∫ p, w p*(f p.1*∑ d, (r t p).2 d*pd d f (r t p).1)) t := by
    obtain ⟨C,C0,hC⟩ := h.d.bd
    --> C : ℝ;  C0 : 0 ≤ C;  hC : ∀ (x : Space), |f x| ≤ C
    choose B B0 hB using fun d => (h.p d).bd
    --> B : Fin 3 → ℝ;  B0 : ∀ (d : Fin 3), 0 ≤ B d;  hB : ∀ (d : Fin 3) (x : Space), |pd d f x| ≤ B d
    have := dw.c
    --> this : Continuous w
    refine (hasDerivAt_integral_of_dominated_loc_of_deriv_le (F' := fun t p => w p*(f p.1*∑ d, (r t p).2 d*pd d f (r t p).1)) (bound := fun p => w p*(C*(2*‖p‖*∑ d, B d))) Filter.univ_mem (.of_forall fun t => Continuous.aestronglyMeasurable (by fun_prop)) (Dec.int (by dec)) (Continuous.aestronglyMeasurable (by fun_prop)) (.of_forall fun p t _ => ?_) (Dec.int (by dec)) (.of_forall fun p t _ => ?_)).2
    --> p : Space × Space;  x✝ : t ∈ Set.univ
    --> ⊢ ‖w p * (f p.1 * ∑ d, (r t p).2.ofLp d * pd d f (r t p).1)‖ ≤ w p * (C * (2 * ‖p‖ * ∑ d, B d))
    · have := w0 p
      --> this : 0 < w p
      simp only [Real.norm_eq_abs, abs_mul, abs_of_pos this]
      --> ⊢ w p * (|f p.1| * |∑ x, (r t p).2.ofLp x * pd x f (r t p).1|) ≤ w p * (C * (2 * ‖p‖ * ∑ d, B d))
      grw [hC, abs_sum_le_sum_abs, mul_sum _ _ (2*‖p‖)]; gcongr with d
      --> d : Fin 3;  a✝ : d ∈ univ  ⊢ |(r t p).2.ofLp d * pd d f (r t p).1| ≤ 2 * ‖p‖ * B d
      grw [abs_mul, hB]; gcongr; /-> ⊢ 0 ≤ B d -/ exact B0 d
      --> ⊢ |(r t p).2.ofLp d| ≤ 2 * ‖p‖
      refine (PiLp.norm_apply_le (r t p).2 d).trans ((norm_sub_le _ _).trans ?_)
      --> ⊢ ‖Real.cos t • p.2‖ + ‖Real.sin t • p.1‖ ≤ 2 * ‖p‖
      simp only [norm_smul, Real.norm_eq_abs]
      --> ⊢ |Real.cos t| * ‖p.2‖ + |Real.sin t| * ‖p.1‖ ≤ 2 * ‖p‖
      grw [Real.abs_cos_le_one, Real.abs_sin_le_one, norm_fst_le, norm_snd_le]; /-> ⊢ 1 * ‖p‖ + 1 * ‖p‖ ≤ 2 * ‖p‖ -/ linarith
    --> p : Space × Space;  x✝ : t ∈ Set.univ
    --> ⊢ HasDerivAt (fun x => w p * (f p.1 * f (r x p).1)) (w p * (f p.1 * ∑ d, (r t p).2.ofLp d * pd d f (r t p).1)) t
    · refine .const_mul _ (.const_mul _ ?_)
      --> ⊢ HasDerivAt (fun x => f (r x p).1) (∑ d, (r t p).2.ofLp d * pd d f (r t p).1) t
      have : HasDerivAt (fun t => (r t p).1) (∑ d, (r t p).2 d • ee d) t := by
        refine (((Real.hasDerivAt_cos t).smul_const p.1).fun_add ((Real.hasDerivAt_sin t).smul_const p.2)).congr_deriv ?_
        --> ⊢ -Real.sin t • p.1 + Real.cos t • p.2 = ∑ d, (r t p).2.ofLp d • ee d
        ext d; simp [r, rot2, ee, Pi.single_apply]; /-> d : Fin 3  ⊢ -(Real.sin t * p.1.ofLp d) + Real.cos t * p.2.ofLp d = Real.cos t * p.2.ofLp d - Real.sin t * p.1.ofLp d -/ ring
      exact ((h.df _).hasFDerivAt.comp_hasDerivAt t this).congr_deriv (by simp [pd])
  set K := (∫ x, G a 0 x * gr f x)*(∫ x, G a 0 x)
  --> ⊢ (∫ (x : Space), G a 0 x * f x ^ 2) * ∫ (x : Space), G a 0 x ≤ (∫ (x : Space), G a 0 x * f x) ^ 2 + K / (2 * a)
  have D2 t := (D t).fun_sub ((Real.hasDerivAt_cos t).mul_const (K/(2*a)))
  --> D2 : ∀ (t : ℝ), HasDerivAt (fun i => (∫ (p : Space × Space), w p * (f p.1 * f (r i p).1)) - Real.cos i * (K / (2 * a))) ((∫ (p : Space × Space), w p * (f p.1 * ∑ d, (r t p).2.ofLp d * pd d f (r t p).1)) - -Real.sin t * (K / (2 * a))) t
  obtain ⟨t,ht,e⟩ := exists_hasDerivAt_eq_slope _ _ Real.pi_div_two_pos (fun t _ => (D2 t).continuousAt.continuousWithinAt) fun t _ => D2 t
  --> t : ℝ;  ht : t ∈ Set.Ioo 0 (Real.pi / 2)
  --> e : (∫ (p : Space × Space), w p * (f p.1 * ∑ d, (r t p).2.ofLp d * pd d f (r t p).1)) - -Real.sin t * (K / (2 * a)) = ((∫ (p : Space × Space), w p * (f p.1 * f (r (Real.pi / 2) p).1)) - Real.cos (Real.pi / 2) * (K / (2 * a)) - ((∫ (p : Space × Space), w p * (f p.1 * f (r 0 p).1)) - Real.cos 0 * (K / (2 * a)))) / (Real.pi / 2 - 0)
  clear D D2
  have s0 : 0 ≤ Real.sin t := Real.sin_nonneg_of_nonneg_of_le_pi ht.1.le (by linarith [ht.1, ht.2])
  obtain ⟨q,hq⟩ : ∃ q, q = fun p : Space × Space => Real.cos t•p.1-Real.sin t•p.2 := ⟨_,rfl⟩
  have qc : Continuous q := by rw [hq]; /-> ⊢ Continuous fun p => Real.cos t • p.1 - Real.sin t • p.2 -/ fun_prop
  have qr p : q (rot2 (Real.cos t) (Real.sin t) p) = p.1 := by
    ext d; simp [hq, rot2]; /-> d : Fin 3  ⊢ Real.cos t * (Real.cos t * p.1.ofLp d) + Real.cos t * (Real.sin t * p.2.ofLp d) - Real.sin t * (Real.cos t * p.2.ofLp d - Real.sin t * p.1.ofLp d) = p.1.ofLp d -/ linear_combination p.1 d*Real.cos_sq_add_sin_sq t
  have e1 := ri t fun p => f (q p)*∑ d, p.2 d*pd d f p.1
  --> e1 : ∫ (p : Space × Space), w p * (f (q (rot2 (Real.cos t) (Real.sin t) p)) * ∑ d, (rot2 (Real.cos t) (Real.sin t) p).2.ofLp d * pd d f (rot2 (Real.cos t) (Real.sin t) p).1) = ∫ (p : Space × Space), w p * (f (q p) * ∑ d, p.2.ofLp d * pd d f p.1)
  have e2 := ri t fun p => gr f (q p)
  --> e2 : ∫ (p : Space × Space), w p * gr f (q (rot2 (Real.cos t) (Real.sin t) p)) = ∫ (p : Space × Space), w p * gr f (q p)
  simp only [qr] at e1 e2
  --> e1 : ∫ (p : Space × Space), w p * (f p.1 * ∑ x, … x * pd x f …) = ∫ (p : Space × Space), w p * (f (q p) * ∑ x, p.2.ofLp x * pd x f p.1)
  --> e2 : ∫ (p : Space × Space), w p * gr f p.1 = ∫ (p : Space × Space), w p * gr f (q p)
  let z (d) (p : Space × Space) := w p*(pd d f p.1*(-2*a*p.2 d*f (q p)-Real.sin t*pd d f (q p)))
  have dz d : Dec (z d) := by unfold z; /-> ⊢ Dec fun p => w p * (pd d f p.1 * (-2 * a * p.2.ofLp d * f (q p) - Real.sin t * pd d f (q p))) -/ dec
  have z0 d : ∫ p, z d p = 0 := by
    refine DD.ibp (v := (0,ee d)) (f := fun p => w p*(pd d f p.1*f (q p))) (fun p => ?_) (by dec) (dz d)
    --> p : Space × Space
    --> ⊢ HasDerivAt (fun t => (fun p => w p * (pd d f p.1 * f (q p))) (p + t • (0, ee d))) (z d p) 0
    have u : HasDerivAt (fun s : ℝ => q (p+s•(0,ee d))) (-(Real.sin t•(1:ℝ)•ee d)) 0 := by
      simpa [hq] using ((((hasDerivAt_id' (0:ℝ)).smul_const (ee d)).const_add p.2).fun_const_smul (Real.sin t)).const_sub (Real.cos t•p.1)
    have := ((DD.ga d a 0 p.2).const_mul (G a 0 p.1)).fun_mul (((h.df _).hasFDerivAt.comp_hasDerivAt _ u).const_mul (pd d f p.1))
    --> this : HasDerivAt (fun i => G a 0 p.1 * G a 0 (p.2 + i • ee d) * (pd d f p.1 * (f ∘ fun s => q (p + s • (0, ee d))) i)) (G a 0 p.1 * (fun x => -2 * a * (x.ofLp d - WithLp.ofLp 0 d) * G a 0 x) p.2 * (pd d f p.1 * (f ∘ fun s => q (p + s • (0, ee d))) 0) + G a 0 p.1 * G a 0 (p.2 + 0 • ee d) * (pd d f p.1 * (fderiv ℝ f (q (p + 0 • (0, ee d)))) (-(Real.sin t • 1 • ee d)))) 0
    refine (this.congr_deriv ?_).congr_of_eventuallyEq (.of_forall fun s => ?_)
    --> ⊢ G a 0 p.1 * (fun x => -2 * a * (x.ofLp d - WithLp.ofLp 0 d) * G a 0 x) p.2 * (pd d f p.1 * (f ∘ fun s => q (p + s • (0, ee d))) 0) + G a 0 p.1 * G a 0 (p.2 + 0 • ee d) * (pd d f p.1 * (fderiv ℝ f (q (p + 0 • (0, ee d)))) (-(Real.sin t • 1 • ee d))) = z d p
    · simp [z, hw, pd, Prod.mk_zero_zero]; /-> ⊢ -(G a 0 p.1 * (2 * a * p.2.ofLp d * G a 0 p.2) * ((fderiv ℝ f p.1) (ee d) * f (q p))) + -(G a 0 p.1 * G a 0 p.2 * ((fderiv ℝ f p.1) (ee d) * (Real.sin t * (fderiv ℝ f (q p)) (ee d)))) = G a 0 p.1 * G a 0 p.2 * ((fderiv ℝ f p.1) (ee d) * (-(2 * a * p.2.ofLp d * f (q p)) - Real.sin t * (fderiv ℝ f (q p)) (ee d))) -/ ring
    --> s : ℝ
    --> ⊢ … s = (fun i => G a 0 p.1 * G a 0 (p.2 + i • ee d) * (pd d f p.1 * (f ∘ fun s => q (p + s • (0, ee d))) i)) s
    · simp [hw]
  have l p : 0 ≤ 4*a*(w p*(f (q p)*∑ d, p.2 d*pd d f p.1))+2*∑ d, z d p+Real.sin t*(w p*gr f p.1+w p*gr f (q p)) := by
    have := w0 p
    --> this : 0 < w p
    have : 0 ≤ Real.sin t*w p*∑ d, (pd d f p.1-pd d f (q p))^2 := by positivity
    simp only [z, gr, Fin.sum_univ_three] at this ⊢; /-> this : 0 ≤ Real.sin t * w p * ((pd 0 f p.1 - pd 0 f (q p)) ^ 2 + (pd 1 f p.1 - pd 1 f (q p)) ^ 2 + (pd 2 f p.1 - pd 2 f (q p)) ^ 2)  ⊢ (long) -/ linarith
  clear_value z
  have t3 : Tmp fun p : Space × Space => ∑ d, p.2 d*pd d f p.1 := by simp only [Fin.sum_univ_three]; /-> ⊢ Tmp fun p => p.2.ofLp 0 * pd 0 f p.1 + p.2.ofLp 1 * pd 1 f p.1 + p.2.ofLp 2 * pd 2 f p.1 -/ tmp
  have := imono (μ := volume) l (by dec) (by dec)
  --> this : ∫ (x : Space × Space), 0 ≤ ∫ (x : Space × Space), 4 * a * (w x * (f (q x) * ∑ d, x.2.ofLp d * pd d f x.1)) + 2 * ∑ d, z d x + Real.sin t * (w x * gr f x.1 + w x * gr f (q x))
  ilin at this
  --> this : 0 ≤ ((4 * a * ∫ (a : Space × Space), w a * (f (q a) * ∑ x, a.2.ofLp x * pd x f a.1)) + 2 * ∑ i, ∫ (x : Space × Space), z i x) + Real.sin t * ((∫ (x : Space × Space), w x * gr f x.1) + ∫ (x : Space × Space), w x * gr f (q x))
  simp only [z0, ← e1, ← e2, p1, sum_const_zero] at this
  --> this : 0 ≤ (4 * a * ∫ (p : Space × Space), w p * (f p.1 * ∑ x, (rot2 (Real.cos t) (Real.sin t) p).2.ofLp x * pd x f (rot2 (Real.cos t) (Real.sin t) p).1)) + 2 * 0 + Real.sin t * (((∫ (x : Space), G a 0 x * gr f x) * ∫ (x : Space), G a 0 x) + (∫ (x : Space), G a 0 x * gr f x) * ∫ (x : Space), G a 0 x)
  have := le_of_le_of_eq (a := 0) (by
    --> ⊢ 0 ≤ (∫ (p : Space × Space), w p * (f p.1 * ∑ d, (r t p).2.ofLp d * pd d f (r t p).1)) - -Real.sin t * (K / (2 * a))
    rw [sub_nonneg, ← mul_div_assoc, div_le_iff₀ (by positivity)]; simp only [r, K]; linarith) e
  --> this : 0 ≤ ((∫ (p : Space × Space), w p * (f p.1 * f (r (Real.pi / 2) p).1)) - Real.cos (Real.pi / 2) * (K / (2 * a)) - ((∫ (p : Space × Space), w p * (f p.1 * f (r 0 p).1)) - Real.cos 0 * (K / (2 * a)))) / (Real.pi / 2 - 0)
  rw [sub_zero, le_div_iff₀ Real.pi_div_two_pos] at this
  --> this : 0 * (Real.pi / 2) ≤ … - …
  simp [r, rot2, pr, p1 fun x => f x*f x] at this
  --> this : (∫ (x : Space), G a 0 x * (f x * f x)) * ∫ (x : Space), G a 0 x ≤ ((∫ (x : Space), G a 0 x * f x) * ∫ (x : Space), G a 0 x * f x) + K / (2 * a)
  simpa only [pow_two] using this
lemma poin {f} (h : Nice f) {a : ℝ} (ha : 0 < a) (C) :
    (∫ x, G a C x * f x^2)*(∫ x, G a C x) ≤ (∫ x, G a C x * f x)^2 + (∫ x, G a C x * gr f x)*(∫ x, G a C x)/(2*a) := by
  have tr {f : Space → ℝ} (h : Dec f) : Dec fun x => f (x+C) := by
    refine ⟨h.c.comp (by fun_prop), fun n => ?_⟩
    --> n : ℕ  ⊢ ∃ C_1, 0 ≤ C_1 ∧ ∀ (x : Space), (1 + ‖x‖) ^ n * |f (x + C)| ≤ C_1
    obtain ⟨B,B0,k⟩ := h.b n
    --> B : ℝ;  B0 : 0 ≤ B;  k : ∀ (x : Space), (1 + ‖x‖) ^ n * |f x| ≤ B
    refine ⟨(1+‖C‖)^n*B, by positivity, fun x => ?_⟩
    --> x : Space  ⊢ (1 + ‖x‖) ^ n * |f (x + C)| ≤ (1 + ‖C‖) ^ n * B
    grw [← k (x+C), ← mul_assoc, ← mul_pow]; gcongr
    --> ⊢ 1 + ‖x‖ ≤ (1 + ‖C‖) * (1 + ‖x + C‖)
    nlinarith [norm_le_add_norm_add x C, norm_nonneg C, norm_nonneg (x+C)]
  have e d : pd d (fun x => f (x+C)) = fun x => pd d f (x+C) := by ext x; /-> x : Space  ⊢ pd d (fun x => f (x + C)) x = pd d f (x + C) -/ simp [pd, fderiv_comp_add_right]
  have := poin0 (f := fun x => f (x+C)) ⟨h.df.comp (by fun_prop), tr h.d, fun d => e d ▸ tr (h.p d)⟩ ha
  --> this : (∫ (x : Space), G a 0 x * f (x + C) ^ 2) * ∫ (x : Space), G a 0 x ≤ (∫ (x : Space), G a 0 x * f (x + C)) ^ 2 + ((∫ (x : Space), G a 0 x * gr (fun x => f (x + C)) x) * ∫ (x : Space), G a 0 x) / (2 * a)
  have k (u : Space → ℝ) : ∫ x, G a C x*u x = ∫ x, G a 0 x*u (x+C) := by
    rw [← integral_add_right_eq_self _ C]; /-> ⊢ ∫ (x : Space), G a C (x + C) * u (x + C) ∂volume = ∫ (x : Space), G a 0 x * u (x + C) -/ simp [G]
  have k1 := k 1
  --> k1 : ∫ (x : Space), G a C x * 1 x = ∫ (x : Space), G a 0 x * 1 (x + C)
  simp at k1
  --> k1 : ∫ (x : Space), G a C x = ∫ (x : Space), G a 0 x
  simpa only [k, k1, gr, e] using this
section open Function (update)
abbrev Cf := Fin 18 → Space
instance hcf : (volume : Measure Cf).IsAddHaarMeasure := Measure.pi.isAddHaarMeasure _
def ip {E : Type} [MeasureSpace E] (f g : E → ℝ) := ∫ x, f x * g x
lemma ipc {E : Type} [MeasureSpace E] (f g : E → ℝ) : ip f g = ip g f := icg fun _ => mul_comm _ _
lemma ip0 {E : Type} [MeasureSpace E] (f : E → ℝ) : 0 ≤ ip f f := integral_nonneg fun _ => mul_self_nonneg _
lemma exEta : ∃ f : Space → ℝ, Dec f ∧ ∫ x, f x^2 = 1 := by
  have p : 0 < ∫ x, G 1 0 x^2 := integral_pos_of_integrable_nonneg_nonzero (x := 0) (by fun_prop) (Dec.int (by dec)) (fun x => sq_nonneg _) (by simp [G])
  refine ⟨fun x => G 1 0 x/√(∫ x, G 1 0 x^2), by dec, ?_⟩
  --> ⊢ ∫ (x : Space), (fun x => G 1 0 x / √(∫ (x : Space), G 1 0 x ^ 2)) x ^ 2 = 1
  simp only [div_pow, integral_div, Real.sq_sqrt p.le, div_self p.ne']
def η := exEta.choose
lemma dη : Dec η := exEta.choose_spec.1
lemma iη : ∫ x, η x^2 = 1 := exEta.choose_spec.2
def sw (i : Fin 18) (p : Cf × Space) : Cf × Space := (update p.1 i p.2, p.1 i)
lemma sws (i) : Function.Involutive (sw i) := fun p => by simp [sw]
lemma swc (i) : Continuous (sw i) := by unfold sw; /-> ⊢ Continuous fun p => (update p.1 i p.2, p.1 i) -/ fun_prop
lemma swn (i p) : ‖p‖ ≤ ‖sw i p‖ := by
  have k p : ‖sw i p‖ ≤ ‖p‖ := by
    have k j := (norm_le_pi_norm p.1 j).trans (norm_fst_le p)
    --> k : ∀ (j : Fin 18), ‖p.1 j‖ ≤ ‖p‖
    refine norm_prod_le_iff.2 ⟨(pi_norm_le_iff_of_nonneg (norm_nonneg _)).2 fun j => ?_, k i⟩
    --> j : Fin 18  ⊢ ‖(sw i p).1 j‖ ≤ ‖p‖
    by_cases h : j = i <;> simp [sw, h, k, norm_snd_le]
  simpa only [sws i p] using k (sw i p)
lemma swm (i) : MeasurePreserving (sw i) := by
  let e := MeasurableEquiv.piFinSuccAbove (fun _ : Fin 18 => Space) i
  have h : MeasurePreserving e := volume_preserving_piFinSuccAbove _ i
  have d := MeasurePreserving.id (volume : Measure Space)
  --> d : MeasurePreserving id volume volume
  have a := measurePreserving_prodAssoc (volume : Measure Space) (volume : Measure (Fin 17 → Space)) (volume : Measure Space)
  --> a : MeasurePreserving (⇑MeasurableEquiv.prodAssoc) ((volume.prod volume).prod volume) (volume.prod (volume.prod volume))
  have := ((((h.symm e).comp Measure.measurePreserving_swap).prod d).comp Measure.measurePreserving_swap).comp (a.comp (h.prod d))
  --> this : MeasurePreserving ((Prod.map (⇑e.symm ∘ Prod.swap) id ∘ Prod.swap) ∘ ⇑MeasurableEquiv.prodAssoc ∘ Prod.map (⇑e) id) (volume.prod volume) (volume.prod volume)
  refine this.congr (swc i).measurable (.of_forall fun p => ?_)
  --> p : (Fin (17 + 1) → Space) × Space
  --> ⊢ ((Prod.map (⇑e.symm ∘ Prod.swap) id ∘ Prod.swap) ∘ ⇑MeasurableEquiv.prodAssoc ∘ Prod.map (⇑e) id) p = sw i p
  refine Prod.ext ?_ rfl
  --> ⊢ (… p).1 = (sw i p).1
  exact Fin.insertNth_removeNth i p.2 p.1
variable {ψ φ : Cf → ℝ} {a b c d u v : Space → ℝ} {i j : Fin 18}
lemma Dec.sw (h : Dec ψ) (k : Dec u) (i) : Dec fun p : Cf × Space => ψ (update p.1 i p.2) * u (p.1 i) :=
  (h.tens k).comp (swc i) (swn i)
lemma Dec.av (h : Dec ψ) (k : Dec u) (i) : Dec fun X : Cf => u (X i) * ∫ y, ψ (update X i y) := by
  simpa only [integral_mul_const, mul_comm (u _)] using (h.sw k i).integ (μ := volume)
lemma key (h : Dec ψ) (i) : ∫ X, ψ X = ∫ X : Cf, η (X i)^2 * ∫ y, ψ (update X i y) := by
  have := (swm i).integral_comp (MeasurableEquiv.ofInvolutive _ (sws i) (swc i).measurable).measurableEmbedding fun p => ψ p.1 * η p.2^2
  --> this : ∫ (x : Cf × Space), ψ (sw i x).1 * η (sw i x).2 ^ 2 ∂volume = ∫ (y : Cf × Space), ψ y.1 * η y.2 ^ 2 ∂volume
  simp only [sw] at this
  --> this : ∫ (x : Cf × Space), ψ (update x.1 i x.2) * η (x.1 i) ^ 2 ∂volume = …
  rw [Measure.volume_eq_prod, integral_prod_mul ψ (η ·^2), iη, integral_prod _ (haveI := Measure.prod.instIsAddHaarMeasure (volume : Measure Cf) (volume : Measure Space); (h.sw dη.sq i).int)] at this
  --> this : ∫ (x : Cf), ∫ (y : Space), ψ (update (x, y).1 i (x, y).2) * η ((x, y).1 i) ^ 2 ∂volume ∂volume = (∫ (x : Cf), ψ x ∂volume) * 1
  simpa only [integral_mul_const, mul_comm (η _^2), mul_one] using this.symm
def Eo (i : Fin 18) (u v : Space → ℝ) (ψ : Cf → ℝ) (X : Cf) := u (X i) * ∫ y, v y * ψ (update X i y)
lemma Dec.E (hu : Dec u) (hv : Dec v) (h : Dec ψ) : Dec (Eo i u v ψ) := by
  unfold Eo; /-> ⊢ Dec fun X => u (X i) * ∫ (y : Space), v y * ψ (update X i y) -/ simpa using (h.mul' (hv.tcomp (continuous_apply i))).av hu i
macro_rules | `(tactic| dec0) => `(tactic| first | ap dη | (ap Dec.E <;> dec))
lemma K1 (hu : Dec u) (hv : Dec v) (h : Dec ψ) (k : Dec φ) : ip (Eo i u v ψ) φ = ip (Eo i η v ψ) (Eo i η u φ) := by
  rw [ip, key (by dec) i]; refine icg fun X => ?_
  --> X : Cf
  --> ⊢ η (X i) ^ 2 * ∫ (y : Space), Eo i u v ψ (update X i y) * φ (update X i y) = Eo i η v ψ X * Eo i η u φ X
  simp only [Eo, Function.update_self, Function.update_idem, mul_right_comm (u _), ← mul_comm (∫ y, v y * ψ (update X i y)), mul_assoc, integral_const_mul]; /-> ⊢ η (X i) ^ 2 * ((∫ (y : Space), v y * ψ (update X i y)) * ∫ (a : Space), u a * φ (update X i a)) = (∫ (y : Space), v y * ψ (update X i y)) * (η (X i) * (η (X i) * ∫ (y : Space), u y * φ (update X i y))) -/ ring
lemma K2 : Eo i a b (Eo i c d ψ) = fun X => ip b c * Eo i a d ψ X := by
  ext X; simp only [Eo, ip, Function.update_self, Function.update_idem, ← mul_assoc, integral_mul_const]; /-> X : Cf  ⊢ (a (X i) * ∫ (a : Space), b a * c a) * ∫ (y : Space), d y * ψ (update X i y) = (∫ (x : Space), b x * c x) * a (X i) * ∫ (y : Space), d y * ψ (update X i y) -/ ring
lemma fub (hu : Dec u) (hv : Dec v) (h : Dec ψ) (X : Cf) : ∫ y, u y * ∫ z, v z * ψ (update (update X i y) j z) = ∫ z, v z * ∫ y, u y * ψ (update (update X i y) j z) := by
  simp only [← integral_const_mul, ← mul_assoc]
  --> ⊢ ∫ (y : Space) (a : Space), u y * v a * ψ (update (update X i y) j a) = ∫ (z : Space) (a : Space), v z * u a * ψ (update (update X i a) j z)
  simp only [mul_comm (v _)]
  --> ⊢ … = ∫ (z : Space) (a : Space), u a * v z * ψ (update (update X i a) j z)
  apply integral_integral_swap
  --> ⊢ Integrable (Function.uncurry fun x y => u x * v y * ψ (update (update X i x) j y)) (volume.prod volume)
  exact ((hu.tens hv).mul (h.tcomp (g := fun p : Space × Space => update (update X i p.1) j p.2) (by fun_prop))).int (μ := volume)
lemma EE (n : i ≠ j) (X) : Eo i a b (Eo j c d ψ) X = a (X i) * (c (X j) * ∫ y, b y * ∫ z, d z * ψ (update (update X i y) j z)) := by
  simp only [Eo, Function.update_of_ne n.symm, mul_left_comm (b _), integral_const_mul]
lemma K3 (n : i ≠ j) (hb : Dec b) (hd : Dec d) (h : Dec ψ) : Eo i a b (Eo j c d ψ) = Eo j c d (Eo i a b ψ) := by
  ext X; rw [EE n, EE n.symm, fub hb hd h]; simp only [Function.update_comm n]; /-> X : Cf  ⊢ a (X i) * (c (X j) * ∫ (z : Space), d z * ∫ (y : Space), b y * ψ (update (update X j z) i y)) = c (X j) * (a (X i) * ∫ (z : Space), d z * ∫ (y : Space), b y * ψ (update (update X j z) i y)) -/ ring
lemma K4 (n : i ≠ j) (hb : Dec b) (hd : Dec d) (h : Dec ψ) (s : ∀ X, ψ (X ∘ Equiv.swap i j) = -ψ X) (X) :
    Eo i η b (Eo j η d ψ) X = -Eo i η d (Eo j η b ψ) X := by
  rw [EE n, EE n, fub hb hd h]; simp only [← mul_neg, ← integral_neg, ← s]
  --> ⊢ η (X i) * (η (X j) * ∫ (z : Space), d z * ∫ (y : Space), b y * ψ (update (update X i y) j z)) = η (X i) * (η (X j) * ∫ (a : Space), d a * ∫ (a_1 : Space), b a_1 * ψ (update (update X i a) j a_1 ∘ ⇑(Equiv.swap i j)))
  congr! 9 with y z
  --> y z : Space  ⊢ update (update X i z) j y = update (update X i y) j z ∘ ⇑(Equiv.swap i j)
  ext1 k; simp only [Function.comp, Function.update_apply, Equiv.swap_apply_def]; /-> k : Fin 18  ⊢ (if k = j then y else if k = i then z else X k) = if (if k = i then j else if k = j then i else k) = j then z else if (if k = i then j else if k = j then i else k) = i then y else X (if k = i then j else if k = j then i else k) -/ grind
lemma K5 (ha : Dec a) (hb : Dec b) (hc : Dec c) (hd : Dec d) (h : Dec ψ) :
    ip (Eo i a b ψ) (Eo i c d ψ) = ip a c * ip (Eo i η b ψ) (Eo i η d ψ) := by
  rw [K1 ha hb h (by dec), K2]; /-> ⊢ (ip (Eo i η b ψ) fun X => ip a c * Eo i η d ψ X) = ip a c * ip (Eo i η b ψ) (Eo i η d ψ) -/ simp only [ip, mul_left_comm (Eo _ _ _ _ _), integral_const_mul]
lemma K6 (n : i ≠ j) (ha : Dec a) (hb : Dec b) (hc : Dec c) (hd : Dec d) (h : Dec ψ) :
    ip (Eo i a b ψ) (Eo j c d ψ) = ip (Eo j η d (Eo i η a ψ)) (Eo j η c (Eo i η b ψ)) := by
  rw [K1 ha hb h (by dec), K3 n ha hd h, ipc, K1 hc hd (by dec) (by dec)]
lemma pauli (S : Finset (Fin 18)) (hu : Dec u) (h : Dec ψ) (z : ∀ i ∈ S, ∀ j ∈ S, i ≠ j → Eo j η u (Eo i η u ψ) = 0) :
    ∑ i ∈ S, ip (Eo i η u ψ) (Eo i η u ψ) ≤ ip u u * ip ψ ψ := by
  set n := ∑ i ∈ S, ip (Eo i η u ψ) (Eo i η u ψ)
  --> ⊢ n ≤ ip u u * ip ψ ψ
  have e1 : ∫ X, (∑ i ∈ S, Eo i u u ψ X)*ψ X = n := by
    simp only [sum_mul]; ilin; /-> ⊢ ∑ i ∈ S, ∫ (x : Cf), Eo i u u ψ x * ψ x = n -/ exact sum_congr rfl fun i _ => K1 hu hu h h
  have e2 : ∫ X, (∑ i ∈ S, Eo i u u ψ X)^2 = ip u u*n := by
    simp only [pow_two, sum_mul_sum]; ilin; rw [mul_sum]; refine sum_congr rfl fun i hi => ?_
    --> i : Fin 18;  hi : i ∈ S
    --> ⊢ ∑ i_1 ∈ S, ∫ (x : Cf), Eo i u u ψ x * Eo i_1 u u ψ x = ip u u * ip (Eo i η u ψ) (Eo i η u ψ)
    rw [sum_eq_single_of_mem i hi]; /-> ⊢ ∫ (x : Cf), Eo i u u ψ x * Eo i u u ψ x = ip u u * ip (Eo i η u ψ) (Eo i η u ψ) -/ exact K5 hu hu hu hu h
    --> ⊢ ∀ b ∈ S, b ≠ i → ∫ (x : Cf), Eo i u u ψ x * Eo b u u ψ x = 0
    intro j hj n; refine (K6 n.symm hu hu hu hu h).trans ?_; /-> e1 : ∫ (X : Cf), (∑ i ∈ S, Eo i u u ψ X) * ψ X = n✝;  j : Fin 18;  hj : j ∈ S;  n : j ≠ i  ⊢ ip (Eo j η u (Eo i η u ψ)) (Eo j η u (Eo i η u ψ)) = 0 -/ simp [z i hi j hj n.symm, ip]
  have := discrim_le_zero (a := ip ψ ψ) (b := 2*n) (c := ip u u*n) fun t => by
    --> t : ℝ  ⊢ 0 ≤ ip ψ ψ * (t * t) + 2 * n * t + ip u u * n
    have : 0 ≤ ∫ X, t^2*(ψ X*ψ X)+2*t*((∑ i ∈ S, Eo i u u ψ X)*ψ X)+(∑ i ∈ S, Eo i u u ψ X)^2 :=
      integral_nonneg fun X => (sq_nonneg (t*ψ X+∑ i ∈ S, Eo i u u ψ X)).trans_eq (by ring)
    ilin at this; rw [e1, e2, ← ip] at this; /-> this : 0 ≤ t ^ 2 * ip ψ ψ + 2 * t * n + ip u u * n -/ linarith
  --> this : discrim (ip ψ ψ) (2 * n) (ip u u * n) ≤ 0
  unfold discrim at this
  --> this : (2 * n) ^ 2 - 4 * ip ψ ψ * (ip u u * n) ≤ 0
  have p := mul_nonneg (ip0 u) (ip0 ψ)
  --> p : 0 ≤ ip u u * ip ψ ψ
  by_contra! q; /-> q : ip u u * ip ψ ψ < n  ⊢ False -/ nlinarith [mul_pos (p.trans_lt q) (sub_pos.2 q)]
def Anti (ψ : Cf → ℝ) := ∀ i j : Fin 18, i ≠ j → (i.val < 9 ↔ j.val < 9) → ∀ x, ψ (x ∘ Equiv.swap i j) = -ψ x
lemma K7 (s : Anti ψ) (n : i ≠ j) (e : i.val < 9 ↔ j.val < 9) (hu : Dec u) (h : Dec ψ) : Eo i η u (Eo j η u ψ) = 0 :=
  funext fun X => self_eq_neg.1 (K4 n hu hu h (s i j n e) X)
def gam (ψ : Cf → ℝ) (a b) := ∑ i, ip (Eo i η a ψ) (Eo i η b ψ)
lemma gamc (ψ a b) : gam ψ a b = gam ψ b a := sum_congr rfl fun _ _ => ipc _ _
lemma pauli2 (s : Anti ψ) (hu : Dec u) (h : Dec ψ) : gam ψ u u ≤ 2*ip u u*ip ψ ψ := by
  rw [gam, ← sum_filter_add_sum_filter_not _ fun i : Fin 18 => i.val < 9]
  --> ⊢ ∑ x with ↑x < 9, ip (Eo x η u ψ) (Eo x η u ψ) + ∑ x with ¬↑x < 9, ip (Eo x η u ψ) (Eo x η u ψ) ≤ 2 * ip u u * ip ψ ψ
  grw [pauli _ hu h, pauli _ hu h]; /-> ⊢ ip u u * ip ψ ψ + ip u u * ip ψ ψ ≤ 2 * ip u u * ip ψ ψ -/ linarith
  --> ⊢ ∀ i ∈ {x | ¬↑x < 9}, ∀ j ∈ {x | ¬↑x < 9}, i ≠ j → Eo j η u (Eo i η u ψ) = 0
  all_goals exact fun i hi j hj n => K7 s n.symm (by simp at hi hj; omega) hu h
lemma exch (s : Anti ψ) (hu : Dec u) (hv : Dec v) (h : Dec ψ) :
    ∑ i, ∑ j, (if i = j then 0 else ip (Eo j η v (Eo i η u ψ)) (Eo j η u (Eo i η v ψ))) ≤ ip u u * gam ψ v v := by
  let m (i j : Fin 18) := if ¬(i.val < 9 ↔ j.val < 9) then ip (Eo j η u (Eo i η v ψ)) (Eo j η u (Eo i η v ψ)) else 0
  trans ∑ i, ∑ j, (m i j+m j i)/2
  --> ⊢ … ≤ ∑ i, ∑ j, (m i j + m j i) / 2
  · gcongr with i _ j
    --> i : Fin 18;  a✝¹ : i ∈ univ;  j : Fin 18;  a✝ : j ∈ univ
    --> ⊢ (if i = j then 0 else ip (Eo j η v (Eo i η u ψ)) (Eo j η u (Eo i η v ψ))) ≤ (m i j + m j i) / 2
    by_cases n : i = j
    --> n : i = j
    · simp [m, n]
    --> n : ¬i = j
    by_cases e : i.val < 9 ↔ j.val < 9
    --> e : ↑i < 9 ↔ ↑j < 9
    · simp [m, n, e, ip, K4 (Ne.symm n) hv hu h (s j i (Ne.symm n) e.symm), integral_neg]; /-> ⊢ 0 ≤ ∫ (a : Cf), Eo j η u (Eo i η v ψ) a * Eo j η u (Eo i η v ψ) a -/ exact ip0 _
    --> e : ¬(↑i < 9 ↔ ↑j < 9)
    simp only [m, if_neg n, if_pos e, if_pos (mt Iff.symm e), K3 n hu hv h]
    --> ⊢ … ≤ (ip (Eo j η u (Eo i η v ψ)) (Eo j η u (Eo i η v ψ)) + ip (Eo j η v (Eo i η u ψ)) (Eo j η v (Eo i η u ψ))) / 2
    unfold ip; rw [← iadd (by dec) (by dec), ← integral_div]
    --> ⊢ ∫ (x : Cf), Eo j η v (Eo i η u ψ) x * Eo j η u (Eo i η v ψ) x ≤ ∫ (a : Cf), (Eo j η u (Eo i η v ψ) a * Eo j η u (Eo i η v ψ) a + Eo j η v (Eo i η u ψ) a * Eo j η v (Eo i η u ψ) a) / 2
    exact imono (fun X => by linarith [sq_nonneg (Eo j η v (Eo i η u ψ) X-Eo j η u (Eo i η v ψ) X)]) (by dec) (by dec)
  --> ⊢ ∑ i, ∑ j, (m i j + m j i) / 2 ≤ ip u u * gam ψ v v
  simp only [← sum_div, sum_add_distrib]
  --> ⊢ (∑ x, ∑ x_1, m x x_1 + ∑ x, ∑ x_1, m x_1 x) / 2 ≤ ip u u * gam ψ v v
  rw [sum_comm (f := fun i j => m j i), add_self_div_two, gam, mul_sum]
  --> ⊢ ∑ x, ∑ x_1, m x x_1 ≤ ∑ i, ip u u * ip (Eo i η v ψ) (Eo i η v ψ)
  gcongr with i
  --> i : Fin 18;  a✝ : i ∈ univ  ⊢ ∑ x, m i x ≤ ip u u * ip (Eo i η v ψ) (Eo i η v ψ)
  simp only [m]; rw [← sum_filter]
  --> ⊢ ∑ a with ¬(↑i < 9 ↔ ↑a < 9), ip (Eo a η u (Eo i η v ψ)) (Eo a η u (Eo i η v ψ)) ≤ …
  refine pauli _ hu (by dec) fun j hj k hk n => ?_
  --> j : Fin 18;  hj : j ∈ {a | ¬(↑i < 9 ↔ ↑a < 9)};  k : Fin 18;  hk : k ∈ {a | ¬(↑i < 9 ↔ ↑a < 9)}
  --> n : j ≠ k  ⊢ Eo k η u (Eo j η u (Eo i η v ψ)) = 0
  simp only [mem_filter, mem_univ, true_and] at hj hk
  --> hj : ¬(↑i < 9 ↔ ↑j < 9);  hk : ¬(↑i < 9 ↔ ↑k < 9)
  rw [K3 (i := j) (by grind) hu hv h, K3 (by grind) hu hv (by dec), K7 s n.symm (by tauto) hu h]
  --> ⊢ Eo i η v 0 = 0
  ext X; /-> X : Cf  ⊢ Eo i η v 0 X = 0 X -/ simp [Eo]
def Yo (ψ : Cf → ℝ) (s : ℝ) (u v) (X) := ∑ i, (Eo i u v ψ X + s*Eo i v u ψ X)
lemma Dec.Y {s} (hu : Dec u) (hv : Dec v) (h : Dec ψ) : Dec (Yo ψ s u v) := by unfold Yo; /-> ⊢ Dec fun X => ∑ i, (Eo i u v ψ X + s * Eo i v u ψ X) -/ dec
macro_rules | `(tactic| dec0) => `(tactic| (ap Dec.Y <;> dec))
lemma YY (ha : Dec a) (hb : Dec b) (hc : Dec c) (hd : Dec d) (h : Dec ψ) (s t) : ∫ X, Yo ψ s a b X*Yo ψ t c d X =
    ∑ i, ∑ j, (ip (Eo i a b ψ) (Eo j c d ψ)+s*ip (Eo i b a ψ) (Eo j c d ψ)+t*ip (Eo i a b ψ) (Eo j d c ψ)+s*t*ip (Eo i b a ψ) (Eo j d c ψ)) := by
  have e (a b c d : ℝ) : (a+s*b)*(c+t*d) = a*c+s*(b*c)+t*(a*d)+s*t*(b*d) := by ring
  simp only [Yo, sum_mul_sum, e, ip]; /-> ⊢ ∫ (X : Cf), ∑ x, ∑ x_1, (Eo x a b ψ X * Eo x_1 c d ψ X + s * (Eo x b a ψ X * Eo x_1 c d ψ X) + t * (Eo x a b ψ X * Eo x_1 d c ψ X) + s * t * (Eo x b a ψ X * Eo x_1 d c ψ X)) = ∑ i, ∑ j, ((((∫ (x : Cf), Eo i a b ψ x * Eo j c d ψ x) + s * ∫ (x : Cf), Eo i b a ψ x * Eo j c d ψ x) + t * ∫ (x : Cf), Eo i a b ψ x * Eo j d c ψ x) + s * t * ∫ (x : Cf), Eo i b a ψ x * Eo j d c ψ x) -/ ilin
def xy (g : (Space → ℝ) → (Space → ℝ) → ℝ) (a b c d : Space → ℝ) := ip a c*g b d+ip b c*g a d-ip a d*g b c-ip b d*g a c
lemma XY (ha : Dec a) (hb : Dec b) (hc : Dec c) (hd : Dec d) (h : Dec ψ) : ∫ X, Yo ψ 1 a b X*Yo ψ (-1) c d X = xy (gam ψ) a b c d := by
  simp only [YY ha hb hc hd h, xy, gam, mul_sum, ← sum_add_distrib, ← sum_sub_distrib]
  --> ⊢ ∑ i, ∑ j, (ip (Eo i a b ψ) (Eo j c d ψ) + 1 * ip (Eo i b a ψ) (Eo j c d ψ) + -1 * ip (Eo i a b ψ) (Eo j d c ψ) + 1 * -1 * ip (Eo i b a ψ) (Eo j d c ψ)) = ∑ x, (ip a c * ip (Eo x η b ψ) (Eo x η d ψ) + ip b c * ip (Eo x η a ψ) (Eo x η d ψ) - ip a d * ip (Eo x η b ψ) (Eo x η c ψ) - ip b d * ip (Eo x η a ψ) (Eo x η c ψ))
  refine sum_congr rfl fun i _ => ?_
  --> i : Fin 18;  x✝ : i ∈ univ
  --> ⊢ … = ip a c * ip (Eo i η b ψ) (Eo i η d ψ) + ip b c * ip (Eo i η a ψ) (Eo i η d ψ) - ip a d * ip (Eo i η b ψ) (Eo i η c ψ) - ip b d * ip (Eo i η a ψ) (Eo i η c ψ)
  rw [Fintype.sum_eq_single i]
  --> ⊢ ip (Eo i a b ψ) (Eo i c d ψ) + 1 * ip (Eo i b a ψ) (Eo i c d ψ) + -1 * ip (Eo i a b ψ) (Eo i d c ψ) + 1 * -1 * ip (Eo i b a ψ) (Eo i d c ψ) = …
  · rw [K5 ha hb hc hd h, K5 hb ha hc hd h, K5 ha hb hd hc h, K5 hb ha hd hc h]; /-> ⊢ … + 1 * (ip b c * ip (Eo i η a ψ) (Eo i η d ψ)) + -1 * (ip a d * ip (Eo i η b ψ) (Eo i η c ψ)) + 1 * -1 * (ip b d * ip (Eo i η a ψ) (Eo i η c ψ)) = ip a c * ip (Eo i η b ψ) (Eo i η d ψ) + … - … - … -/ ring
  --> ⊢ ∀ (x : Fin 18), x ≠ i → ip (Eo i a b ψ) (Eo x c d ψ) + 1 * ip (Eo i b a ψ) (Eo x c d ψ) + -1 * ip (Eo i a b ψ) (Eo x d c ψ) + 1 * -1 * ip (Eo i b a ψ) (Eo x d c ψ) = 0
  intro j n
  --> j : Fin 18;  n : j ≠ i
  --> ⊢ ip (Eo i a b ψ) (Eo j c d ψ) + 1 * ip (Eo i b a ψ) (Eo j c d ψ) + -1 * ip (Eo i a b ψ) (Eo j d c ψ) + 1 * -1 * ip (Eo i b a ψ) (Eo j d c ψ) = 0
  rw [K6 n.symm ha hb hc hd h, K6 n.symm hb ha hc hd h, K6 n.symm ha hb hd hc h, K6 n.symm hb ha hd hc h]
  --> ⊢ ip (Eo j η d (Eo i η a ψ)) (Eo j η c (Eo i η b ψ)) + 1 * ip (Eo j η d (Eo i η b ψ)) (Eo j η c (Eo i η a ψ)) + -1 * ip (Eo j η c (Eo i η a ψ)) (Eo j η d (Eo i η b ψ)) + 1 * -1 * ip (Eo j η c (Eo i η b ψ)) (Eo j η d (Eo i η a ψ)) = 0
  simp only [ipc (Eo j η c _) (Eo j η d _)]; /-> ⊢ … + -1 * ip (Eo j η d (Eo i η b ψ)) (Eo j η c (Eo i η a ψ)) + 1 * -1 * ip (Eo j η d (Eo i η a ψ)) (Eo j η c (Eo i η b ψ)) = 0 -/ ring
lemma XXYY (s : Anti ψ) (hu : Dec u) (hv : Dec v) (h : Dec ψ) :
    (∫ X, Yo ψ 1 u v X^2)+∫ X, Yo ψ (-1) u v X^2 ≤ 2*(3*ip u u*gam ψ v v+ip v v*gam ψ u u) := by
  have := exch s hu hv h
  --> this : (∑ i, ∑ j, if i = j then 0 else ip (Eo j η v (Eo i η u ψ)) (Eo j η u (Eo i η v ψ))) ≤ ip u u * gam ψ v v
  suffices (∫ X, Yo ψ 1 u v X^2)+∫ X, Yo ψ (-1) u v X^2 = ∑ i, ∑ j, (4*(if i = j then 0 else ip (Eo j η v (Eo i η u ψ)) (Eo j η u (Eo i η v ψ)))+2*if i = j then ip u u*ip (Eo i η v ψ) (Eo i η v ψ)+ip v v*ip (Eo i η u ψ) (Eo i η u ψ) else 0) by
    --> this : (∫ (X : Cf), Yo ψ 1 u v X ^ 2) + ∫ (X : Cf), Yo ψ (-1) u v X ^ 2 = ∑ i, ∑ j, ((4 * …) + 2 * if i = j then ip u u * ip (Eo i η v ψ) (Eo i η v ψ) + ip v v * ip (Eo i η u ψ) (Eo i η u ψ) else 0)
    simp only [gam, sum_add_distrib, ← mul_sum, sum_ite_eq, mem_univ, if_true] at *; linarith
  simp only [pow_two, YY hu hv hu hv h, ← sum_add_distrib]
  --> ⊢ ∑ x, ∑ x_1, (ip (Eo x u v ψ) (Eo x_1 u v ψ) + 1 * ip (Eo x v u ψ) (Eo x_1 u v ψ) + 1 * ip (Eo x u v ψ) (Eo x_1 v u ψ) + 1 * 1 * ip (Eo x v u ψ) (Eo x_1 v u ψ) + (ip (Eo x u v ψ) (Eo x_1 u v ψ) + -1 * ip (Eo x v u ψ) (Eo x_1 u v ψ) + -1 * ip (Eo x u v ψ) (Eo x_1 v u ψ) + -1 * -1 * ip (Eo x v u ψ) (Eo x_1 v u ψ))) = …
  refine sum_congr rfl fun i _ => sum_congr rfl fun j _ => ?_
  --> i : Fin 18;  x✝¹ : i ∈ univ;  j : Fin 18;  x✝ : j ∈ univ
  --> ⊢ ip (Eo i u v ψ) (Eo j u v ψ) + 1 * ip (Eo i v u ψ) (Eo j u v ψ) + 1 * ip (Eo i u v ψ) (Eo j v u ψ) + 1 * 1 * ip (Eo i v u ψ) (Eo j v u ψ) + (ip (Eo i u v ψ) (Eo j u v ψ) + -1 * ip (Eo i v u ψ) (Eo j u v ψ) + -1 * ip (Eo i u v ψ) (Eo j v u ψ) + -1 * -1 * ip (Eo i v u ψ) (Eo j v u ψ)) = … + …
  split_ifs with n
  --> n : i = j  ⊢ … = 4 * 0 + 2 * (… + …)
  · rw [n, K5 hu hv hu hv h, K5 hv hu hv hu h]; /-> ⊢ ip u u * ip (Eo j η v ψ) (Eo j η v ψ) + 1 * ip (Eo j v u ψ) (Eo j u v ψ) + 1 * ip (Eo j u v ψ) (Eo j v u ψ) + 1 * 1 * (ip v v * ip (Eo j η u ψ) (Eo j η u ψ)) + (ip u u * ip (Eo j η v ψ) (Eo j η v ψ) + -1 * ip (Eo j v u ψ) (Eo j u v ψ) + -1 * ip (Eo j u v ψ) (Eo j v u ψ) + -1 * -1 * (ip v v * ip (Eo j η u ψ) (Eo j η u ψ))) = 4 * 0 + 2 * (ip u u * ip (Eo j η v ψ) (Eo j η v ψ) + ip v v * ip (Eo j η u ψ) (Eo j η u ψ)) -/ ring
  --> n : ¬i = j  ⊢ … = 4 * … + 2 * 0
  · rw [K6 n hu hv hu hv h, K6 n hv hu hv hu h, ipc (Eo j η u _)]; /-> ⊢ … + 1 * ip (Eo i v u ψ) (Eo j u v ψ) + 1 * ip (Eo i u v ψ) (Eo j v u ψ) + 1 * 1 * ip (Eo j η v (Eo i η u ψ)) (Eo j η u (Eo i η v ψ)) + (ip (Eo j η v (Eo i η u ψ)) (Eo j η u (Eo i η v ψ)) + -1 * ip (Eo i v u ψ) (Eo j u v ψ) + -1 * ip (Eo i u v ψ) (Eo j v u ψ) + -1 * -1 * ip (Eo j η v (Eo i η u ψ)) (Eo j η u (Eo i η v ψ))) = 4 * ip (Eo j η v (Eo i η u ψ)) (Eo j η u (Eo i η v ψ)) + 2 * 0 -/ ring
lemma FY (ha : Dec a) (hu : Dec u) (hv : Dec v) (h : Dec ψ) (l : ℝ) :
    ∫ X, Yo ψ (-1) u v X*((∑ i, a (X i)-l)*ψ X) = gam ψ (fun x => a x*u x) v-gam ψ (fun x => a x*v x) u := by
  have t (S : Finset (Fin 18)) : Tmp fun X : Cf => ∑ i ∈ S, a (X i) := by
    rw [← Finset.sum_fn]; /-> ⊢ Tmp (∑ c ∈ S, fun X => a (X c)) -/ exact Finset.sum_induction _ Tmp (fun _ _ => Tmp.add) (.const 0) fun i _ => by tmp
  have k i {u v} (hu : Dec u) (hv : Dec v) : ∫ X, Eo i u v ψ X*((∑ i, a (X i)-l)*ψ X) = ip (Eo i η v ψ) (Eo i η (fun x => a x*u x) ψ)+∫ X, Eo i η v ψ X*Eo i η u ψ X*(∑ j ∈ univ.erase i, a (X j)-l) := by
    trans ip (Eo i (fun x => a x*u x) v ψ) ψ+ip (Eo i u v ψ) fun X => (∑ j ∈ univ.erase i, a (X j)-l)*ψ X
    --> ⊢ … = ip (Eo i (fun x => a x * u x) v ψ) ψ + ip (Eo i u v ψ) fun X => (∑ j ∈ univ.erase i, a (X j) - l) * ψ X
    · unfold ip; rw [← iadd (by dec) (by dec)]; refine icg fun X => ?_
      --> X : Cf  ⊢ … = Eo i (fun x => a x * u x) v ψ X * ψ X + Eo i u v ψ X * (fun X => …) X
      simp [Eo]; /-> ⊢ (u (X i) * ∫ (y : Space), v y * ψ (update X i y)) * ((∑ i, a (X i) - l) * ψ X) = (a (X i) * u (X i) * ∫ (y : Space), v y * ψ (update X i y)) * ψ X + (u (X i) * ∫ (y : Space), v y * ψ (update X i y)) * ((∑ i, a (X i) - a (X i) - l) * ψ X) -/ ring
    --> ⊢ (ip (Eo i (fun x => a x * u x) v ψ) ψ + ip (Eo i u v ψ) fun X => (∑ j ∈ univ.erase i, a (X j) - l) * ψ X) = …
    rw [K1 (by dec) hv h h, K1 hu hv h (by dec)]; congr 1; refine icg fun X => ?_
    --> X : Cf  ⊢ Eo i η v ψ X * Eo i η u (fun X => …) X = …
    have e y : ∑ j ∈ univ.erase i, a (update X i y j) = ∑ j ∈ univ.erase i, a (X j) := sum_congr rfl fun j hj => by simp [ne_of_mem_erase hj]
    simp only [Eo, e, mul_left_comm (u _), integral_const_mul]; /-> ⊢ (η (X i) * ∫ (y : Space), v y * ψ (update X i y)) * (η (X i) * ((∑ j ∈ univ.erase i, a (X j) - l) * ∫ (a : Space), u a * ψ (update X i a))) = (η (X i) * ∫ (y : Space), v y * ψ (update X i y)) * (η (X i) * ∫ (y : Space), u y * ψ (update X i y)) * (∑ j ∈ univ.erase i, a (X j) - l) -/ ring
  simp only [Yo, sum_mul, add_mul, mul_assoc]; ilin
  --> ⊢ ∑ x, ((∫ (x_1 : Cf), Eo x u v ψ x_1 * ((∑ i, a (x_1 i) - l) * ψ x_1)) + -1 * ∫ (a_1 : Cf), Eo x v u ψ a_1 * ((∑ i, a (a_1 i) - l) * ψ a_1)) = …
  simp only [k _ hu hv, k _ hv hu, gam, ← sum_sub_distrib, ipc (Eo _ η v _), ipc (Eo _ η u _), mul_comm (Eo _ η v _ _)]
  --> ⊢ ∑ x, ((ip (Eo x η (fun x => a x * u x) ψ) (Eo x η v ψ) + ∫ (X : Cf), Eo x η u ψ X * Eo x η v ψ X * (∑ j ∈ univ.erase x, a (X j) - l)) + -1 * (ip (Eo x η (fun x => a x * v x) ψ) (Eo x η u ψ) + ∫ (X : Cf), Eo x η u ψ X * Eo x η v ψ X * (∑ j ∈ univ.erase x, a (X j) - l))) = ∑ x, (ip (Eo x η (fun x => a x * u x) ψ) (Eo x η v ψ) - ip (Eo x η (fun x => a x * v x) ψ) (Eo x η u ψ))
  exact sum_congr rfl fun i _ => by ring
def Nq (R nf : ℕ) (C D : ℕ → ℕ → ℝ) (u v f : ℕ → Space → ℝ) (g : (Space → ℝ) → (Space → ℝ) → ℝ) :=
  ∑ k ∈ range nf, ∑ m ∈ range R, C k m*(g (fun x => f k x*u m x) (v m)-g (fun x => f k x*v m x) (u m))
  +∑ n ∈ range R, ∑ m ∈ range R, D n m*xy g (u n) (v n) (u m) (v m)
  +∑ m ∈ range R, (3*ip (u m) (u m)*g (v m) (v m)+ip (v m) (v m)*g (u m) (u m))
def Half (nf : ℕ) (f : ℕ → Space → ℝ) (l : ℕ → ℝ) (X : Cf) (p : ℝ) (Y : ℕ → ℝ) :=
  ∑ k ∈ range nf, Y k*((∑ i, f k (X i)-l k)*p)
def Contr (R nf : ℕ) (C D : ℕ → ℕ → ℝ) := ∀ y : ℕ → ℝ, ∑ k ∈ range nf, (∑ m ∈ range R, C k m*y m)^2+∑ k ∈ range R, (∑ m ∈ range R, D k m*y m)^2 ≤ ∑ m ∈ range R, y m^2
lemma half {R nf C D} {u v f : ℕ → Space → ℝ} (s : Anti ψ) (h : Dec ψ) (hu : ∀ m, Dec (u m)) (hv : ∀ m, Dec (v m)) (hf : ∀ m, Dec (f m)) (c : Contr R nf C D) (l) :
    ∃ W : Cf → ℝ, Dec W ∧ ∫ X, W X ≤ Nq R nf C D u v f (gam ψ) ∧ ∀ X, ∃ Y, Half nf f l X (ψ X) Y+(∑ k ∈ range nf, Y k^2)/2 ≤ W X := by
  have t k : Tmp fun X : Cf => ∑ i, f k (X i) := by
    rw [← Finset.sum_fn]; /-> ⊢ Tmp (∑ c, fun X => f k (X c)) -/ exact Finset.sum_induction _ Tmp (fun _ _ => Tmp.add) (.const 0) fun i _ => by tmp
  refine ⟨fun X => ∑ k ∈ range nf, ∑ m ∈ range R, C k m*(Yo ψ (-1) (u m) (v m) X*((∑ i, f k (X i)-l k)*ψ X))
    +∑ n ∈ range R, ∑ m ∈ range R, D n m*(Yo ψ 1 (u n) (v n) X*Yo ψ (-1) (u m) (v m) X)
    +∑ m ∈ range R, (Yo ψ 1 (u m) (v m) X^2+Yo ψ (-1) (u m) (v m) X^2)/2, by dec, ?_, fun X => ⟨fun k => ∑ m ∈ range R, C k m*Yo ψ (-1) (u m) (v m) X, ?_⟩⟩
  --> ⊢ ∫ (X : Cf), (fun X => ∑ k ∈ range nf, ∑ m ∈ range R, C k m * (Yo ψ (-1) (u m) (v m) X * ((∑ i, f k (X i) - l k) * ψ X)) + ∑ n ∈ range R, ∑ m ∈ range R, D n m * (Yo ψ 1 (u n) (v n) X * Yo ψ (-1) (u m) (v m) X) + ∑ m ∈ range R, (Yo ψ 1 (u m) (v m) X ^ 2 + Yo ψ (-1) (u m) (v m) X ^ 2) / 2) X ≤ Nq R nf C D u v f (gam ψ)
  · ilin; simp only [FY (hf _) (hu _) (hv _) h, XY (hu _) (hv _) (hu _) (hv _) h, Nq]
    gcongr _+∑ m ∈ _, ?_ with m; /-> m : ℕ;  a✝ : m ∈ range R  ⊢ ((∫ (x : Cf), Yo ψ 1 (u m) (v m) x ^ 2) + ∫ (x : Cf), Yo ψ (-1) (u m) (v m) x ^ 2) / 2 ≤ 3 * ip (u m) (u m) * gam ψ (v m) (v m) + ip (v m) (v m) * gam ψ (u m) (u m) -/ linarith [XXYY s (hu m) (hv m) h]
  --> X : Cf  ⊢ (long)
  · have := c fun m => Yo ψ (-1) (u m) (v m) X
    --> this : ∑ k ∈ range nf, (∑ m ∈ range R, C k m * Yo ψ (-1) (u m) (v m) X) ^ 2 + ∑ k ∈ range R, (∑ m ∈ range R, D k m * Yo ψ (-1) (u m) (v m) X) ^ 2 ≤ ∑ m ∈ range R, Yo ψ (-1) (u m) (v m) X ^ 2
    --> ⊢ (long)
    have p : 0 ≤ ∑ n ∈ range R, (Yo ψ 1 (u n) (v n) X+∑ m ∈ range R, D n m*Yo ψ (-1) (u m) (v m) X)^2 := by positivity
    simp only [Half, add_sq, sum_add_distrib, sum_mul, mul_assoc, mul_left_comm (D _ _), ← mul_sum, ← sum_div] at this p ⊢
    --> p : 0 ≤ ∑ x ∈ range R, Yo ψ 1 (u x) (v x) X ^ 2 + 2 * ∑ i ∈ range R, Yo ψ 1 (u i) (v i) X * ∑ m ∈ range R, D i m * Yo ψ (-1) (u m) (v m) X + ∑ x ∈ range R, (∑ m ∈ range R, D x m * Yo ψ (-1) (u m) (v m) X) ^ 2
    --> ⊢ (long)
    linarith
def Lift (ψ : Cf → ℝ) (q : (Space → ℝ) → ℝ) (r : ℝ) := ∃ W : Cf → ℝ, Dec W ∧ ∫ X, W X = r ∧ ∀ X, W X = ∑ i, η (X i)^2*q fun y => ψ (update X i y)
lemma Lift.add {p q r s} (h : Lift ψ p r) (k : Lift ψ q s) : Lift ψ (fun f => p f+q f) (r+s) := by
  obtain ⟨W,a,rfl,b⟩ := h; obtain ⟨V,c,rfl,d⟩ := k
  --> W : Cf → ℝ;  a : Dec W;  b : ∀ (X : Cf), W X = ∑ i, η (X i) ^ 2 * p fun y => ψ (update X i y)
  --> V : Cf → ℝ;  c : Dec V;  d : ∀ (X : Cf), V X = ∑ i, η (X i) ^ 2 * q fun y => ψ (update X i y)
  --> ⊢ Lift ψ (fun f => p f + q f) ((∫ (X : Cf), W X) + ∫ (X : Cf), V X)
  exact ⟨_, a.add c, iadd a c, by simp [b, d, mul_add, sum_add_distrib]⟩
lemma Lift.mul {p r} (c : ℝ) (h : Lift ψ p r) : Lift ψ (fun f => c*p f) (c*r) := by
  obtain ⟨W,a,rfl,b⟩ := h
  --> W : Cf → ℝ;  a : Dec W;  b : ∀ (X : Cf), W X = ∑ i, η (X i) ^ 2 * p fun y => ψ (update X i y)
  --> ⊢ Lift ψ (fun f => c * p f) (c * ∫ (X : Cf), W X)
  exact ⟨fun X => c*W X, by dec, by ilin, by simp [b, mul_sum, mul_left_comm]⟩
lemma Lift.sub {p q r s} (h : Lift ψ p r) (k : Lift ψ q s) : Lift ψ (fun f => p f-q f) (r-s) := by
  simpa [sub_eq_add_neg] using h.add (k.mul (-1))
lemma Lift.sum {p : ℕ → _} {r : ℕ → _} {n} (h : ∀ i, Lift ψ (p i) (r i)) : Lift ψ (fun f => ∑ i ∈ range n, p i f) (∑ i ∈ range n, r i) := by
  induction n with
  --> ⊢ Lift ψ (fun f => ∑ i ∈ range 0, p i f) (∑ i ∈ range 0, r i)
  | zero => simpa using (h 0).mul 0
  --> i : Lift ψ (fun f => ∑ i ∈ range n, p i f) (∑ i ∈ range n, r i)
  --> ⊢ Lift ψ (fun f => ∑ i ∈ range (n + 1), p i f) (∑ i ∈ range (n + 1), r i)
  | succ n i => simpa only [sum_range_succ] using i.add (h n)
lemma Lift.dy (h : Dec ψ) (ha : Dec a) (hb : Dec b) : Lift ψ (fun f => ip a f*ip b f) (gam ψ a b) :=
  ⟨fun X => ∑ i, Eo i η a ψ X*Eo i η b ψ X, by dec, by ilin; rfl, fun X => sum_congr rfl fun i _ => by simp only [Eo, ip]; /-> ⊢ (η (X i) * ∫ (y : Space), a y * ψ (update X i y)) * (η (X i) * ∫ (y : Space), b y * ψ (update X i y)) = η (X i) ^ 2 * ((∫ (y : Space), a y * ψ (update X i y)) * ∫ (y : Space), b y * ψ (update X i y)) -/ ring⟩
lemma Lift.loc {q} {F : Fin 18 → Cf → ℝ} (h : ∀ i, Dec (F i)) (e : ∀ i X, (q fun y => ψ (update X i y)) = ∫ y, F i (update X i y)) : Lift ψ q (∑ i, ∫ X, F i X) := by
  have k i (_ : i ∈ univ) := (h i).av dη.sq i
  --> k : ∀ i ∈ univ, Dec fun X => η (X i) ^ 2 * ∫ (y : Space), F i (update X i y)
  exact ⟨_, .sum k, by rw [isum k]; exact sum_congr rfl fun i _ => (key (h i) i).symm, by simp [e]⟩
lemma Lift.le {p q r s} (h : Lift ψ p r) (k : Lift ψ q s) (n : ∀ i X, Nice fun y => ψ (update X i y)) (l : ∀ f, Nice f → p f ≤ q f) : r ≤ s := by
  obtain ⟨W,a,rfl,b⟩ := h; obtain ⟨V,c,rfl,d⟩ := k
  --> W : Cf → ℝ;  a : Dec W;  b : ∀ (X : Cf), W X = ∑ i, η (X i) ^ 2 * p fun y => ψ (update X i y)
  --> V : Cf → ℝ;  c : Dec V;  d : ∀ (X : Cf), V X = ∑ i, η (X i) ^ 2 * q fun y => ψ (update X i y)
  --> ⊢ ∫ (X : Cf), W X ≤ ∫ (X : Cf), V X
  refine imono (fun X => ?_) a c
  --> X : Cf  ⊢ W X ≤ V X
  rw [b, d]; gcongr; /-> i : Fin 18;  a✝ : i ∈ univ  ⊢ (p fun y => ψ (update X i y)) ≤ q fun y => ψ (update X i y) -/ exact l _ (n _ _)
lemma Lift.nq {R nf C D} {u v f : ℕ → Space → ℝ} (h : Dec ψ) (hu : ∀ m, Dec (u m)) (hv : ∀ m, Dec (v m)) (hf : ∀ m, Dec (f m)) :
    Lift ψ (fun φ => Nq R nf C D u v f fun a b => ip a φ*ip b φ) (Nq R nf C D u v f (gam ψ)) := by
  simp only [Nq, xy]
  repeat' first | (ap Lift.dy h <;> dec) | ap Lift.add | ap Lift.sub | (ap Lift.sum; intro _) | ap Lift.mul
lemma smooth (h : ContDiff ℝ (⊤ : ℕ∞) ψ) (c : HasCompactSupport ψ) : (∀ i X, Nice fun y => ψ (update X i y)) ∧ Dec (kinetic ψ) ∧ Lift ψ (fun f => ∫ x, gr f x) (2*∫ X, kinetic ψ X) := by
  have df := h.differentiable (by simp)
  --> df : Differentiable ℝ ψ
  have D i X y := (df _).hasFDerivAt.comp y (hasFDerivAt_update (𝕜 := ℝ) (i := i) X y)
  --> D : ∀ (i : Fin 18) (X : Fin 18 → Space) (y : Space), HasFDerivAt (ψ ∘ update X i) (fderiv ℝ ψ (update X i y) ∘SL ContinuousLinearMap.pi (Pi.single i (ContinuousLinearMap.id ℝ Space))) y
  have e i X d : pd d (fun y => ψ (update X i y)) = fun y => fderiv ℝ ψ (update X i y) (Pi.single i (ee d)) := by
    ext y; refine (congrArg (· (ee d)) (D i X y).fderiv).trans ?_
    --> y : Space
    --> ⊢ (fderiv ℝ ψ (update X i y) ∘SL ContinuousLinearMap.pi (Pi.single i (ContinuousLinearMap.id ℝ Space))) (ee d) = …
    simp only [ContinuousLinearMap.comp_apply]; congr 1; ext1 j
    --> j : Fin 18
    --> ⊢ (ContinuousLinearMap.pi (Pi.single i (ContinuousLinearMap.id ℝ Space))) (ee d) j = Pi.single i (ee d) j
    by_cases h : j = i
    --> h : j = i
    · subst h; /-> h : ContDiff ℝ (↑⊤) ψ  ⊢ (ContinuousLinearMap.pi (Pi.single j (ContinuousLinearMap.id ℝ Space))) (ee d) j = Pi.single j (ee d) j -/ simp
    --> h : ¬j = i
    · simp [h]
  have dd v : Dec fun X => fderiv ℝ ψ X v := .cpt ((h.continuous_fderiv (by simp)).clm_apply continuous_const) (c.fderiv_apply ℝ v)
  have sl {F : Cf → ℝ} (h : Dec F) i X : Dec fun y => F (update X i y) := h.comp (by fun_prop) fun y => by simpa using norm_le_pi_norm (update X i y) i
  have dk i : Dec fun X => ∑ d, fderiv ℝ ψ X (Pi.single i (ee d))^2 := .sum fun _ _ => (dd _).sq
  have ek : kinetic ψ = fun X => (∑ i, ∑ d, fderiv ℝ ψ X (Pi.single i (ee d))^2)/2 := by simp only [sum_div]; /-> ⊢ kinetic ψ = fun X => ∑ x, ∑ i, (fderiv ℝ ψ X) (Pi.single x (ee i)) ^ 2 / 2 -/ rfl
  refine ⟨fun i X => ⟨fun y => (D i X y).differentiableAt, sl (.cpt h.continuous c) i X, fun d => e i X d ▸ sl (dd _) i X⟩, ek ▸ (Dec.sum fun i _ => dk i).div 2, ?_⟩
  --> ⊢ Lift ψ (fun f => ∫ (x : Space), gr f x) (2 * ∫ (X : Fin 18 → Space), kinetic ψ X)
  rw [ek, integral_div, mul_div_cancel₀ _ two_ne_zero, isum fun i _ => dk i]
  --> ⊢ Lift ψ (fun f => ∫ (x : Space), gr f x) (∑ i, ∫ (x : Cf), ∑ d, (fderiv ℝ ψ x) (Pi.single i (ee d)) ^ 2 ∂volume)
  exact .loc dk fun i X => by simp only [gr, e]
lemma hardyN (h : ContDiff ℝ (⊤ : ℕ∞) ψ) (c : HasCompactSupport ψ) (C : Space) :
    Integrable (fun X : Cf => ∑ i, (‖X i-C‖^2)⁻¹*ψ X^2) ∧ ∫ X : Cf, ∑ i, (‖X i-C‖^2)⁻¹*ψ X^2 ≤ 8*∫ X, kinetic ψ X := by
  obtain ⟨n,-,l⟩ := smooth h c
  --> n : ∀ (i : Fin 18) (X : Fin 18 → Space), Nice fun y => ψ (update X i y)
  --> l : Lift ψ (fun f => ∫ (x : Space), gr f x) (2 * ∫ (X : Fin 18 → Space), kinetic ψ X)
  have d := Dec.cpt h.continuous c
  --> d : Dec ψ
  let F (k : ℕ) (X : Cf) := ∑ i, (‖X i-C‖^2+1/(k+1))⁻¹*ψ X^2
  have t (k : ℕ) i : Dec fun X : Cf => (‖X i-C‖^2+1/(k+1))⁻¹*ψ X^2 := d.sq.mul'
    ⟨Continuous.inv₀ (by fun_prop) fun x => by positivity, 0, (1/(k+1))⁻¹, by positivity, fun x => by
      --> k : ℕ;  i : Fin 18;  x : Cf  ⊢ |(‖x i - C‖ ^ 2 + 1 / (↑k + 1))⁻¹| ≤ (1 / (↑k + 1))⁻¹ * (1 + ‖x‖) ^ 0
      rw [abs_of_pos (by positivity), pow_zero, mul_one]; gcongr; /-> ⊢ 1 / (↑k + 1) ≤ ‖x i - C‖ ^ 2 + 1 / (↑k + 1) -/ simp⟩
  have dF k : Dec (F k) := .sum fun i _ => t k i
  have b k : ∫⁻ X, .ofReal (F k X) ≤ .ofReal (8*∫ X, kinetic ψ X) := by
    rw [← ofReal_integral_eq_lintegral_ofReal (dF k).int (.of_forall fun X => by simp only [F, Pi.zero_apply]; /-> X : Cf  ⊢ 0 ≤ ∑ i, (‖X i - C‖ ^ 2 + 1 / (↑k + 1))⁻¹ * ψ X ^ 2 -/ positivity)]
    --> ⊢ ENNReal.ofReal (∫ (x : Cf), F k x ∂volume) ≤ ENNReal.ofReal (8 * ∫ (X : Fin 18 → Space), kinetic ψ X)
    apply ENNReal.ofReal_le_ofReal
    --> ⊢ ∫ (x : Cf), F k x ∂volume ≤ 8 * ∫ (X : Fin 18 → Space), kinetic ψ X
    have := (Lift.loc (ψ := ψ) (t k) (by simp)).le (l.mul 4) n fun f hf => hardy hf C (δ := 1/(k+1)) (by positivity)
    --> this : ∑ i, ∫ (X : Cf), (‖X i - C‖ ^ 2 + 1 / (↑k + 1))⁻¹ * ψ X ^ 2 ≤ 4 * (2 * ∫ (X : Fin 18 → Space), kinetic ψ X)
    simp only [F]; rw [isum fun i _ => t k i]; /-> ⊢ ∑ i, ∫ (x : Cf), (‖x i - C‖ ^ 2 + 1 / (↑k + 1))⁻¹ * ψ x ^ 2 ∂volume ≤ 8 * ∫ (X : Fin 18 → Space), kinetic ψ X -/ linarith
  have p : 0 ≤ᵐ[volume] fun X : Cf => ∑ i, (‖X i-C‖^2)⁻¹*ψ X^2 := .of_forall fun X => by dsimp; /-> X : Cf  ⊢ 0 ≤ ∑ i, (‖X i - C‖ ^ 2)⁻¹ * ψ X ^ 2 -/ positivity
  have m : AEStronglyMeasurable (fun X : Cf => ∑ i, (‖X i-C‖^2)⁻¹*ψ X^2) := by
    have := d.c.measurable; /-> this : Measurable ψ -/ exact Measurable.aestronglyMeasurable (by fun_prop)
  have : ∫⁻ X : Cf, .ofReal (∑ i, (‖X i-C‖^2)⁻¹*ψ X^2) ≤ .ofReal (8*∫ X, kinetic ψ X) := by
    refine (lintegral_congr_ae ?_).trans_le ((lintegral_liminf_le (u := .atTop) fun k => (dF k).c.measurable.ennreal_ofReal).trans (Filter.liminf_le_of_frequently_le' (.of_forall b)))
    --> ⊢ (fun X => …) =ᵐ[volume] fun a => Filter.liminf (fun i => ENNReal.ofReal (F i a)) Filter.atTop
    filter_upwards [ae_all_iff.2 fun i => Measure.ae_eval_ne (fun _ : Fin 18 => (volume : Measure Space)) i C] with X hX
    --> X : Cf;  hX : ∀ (i : Fin 18), X i ≠ C
    --> ⊢ … = Filter.liminf (fun i => ENNReal.ofReal (F i X)) Filter.atTop
    refine (ENNReal.tendsto_ofReal (tendsto_finset_sum _ fun i _ => .mul_const _ (.inv₀ ?_ (by simp [sub_eq_zero, hX i])))).liminf_eq.symm
    --> i : Fin 18;  x✝ : i ∈ univ
    --> ⊢ Filter.Tendsto (fun i_1 => ‖X i - C‖ ^ 2 + 1 / (↑i_1 + 1)) Filter.atTop (nhds (‖X i - C‖ ^ 2))
    simpa using tendsto_one_div_add_atTop_nhds_zero_nat.const_add (‖X i-C‖^2)
  refine ⟨⟨m, (hasFiniteIntegral_iff_ofReal p).2 (this.trans_lt ENNReal.ofReal_lt_top)⟩, ?_⟩
  --> ⊢ ∫ (X : Cf), ∑ i, (‖X i - C‖ ^ 2)⁻¹ * ψ X ^ 2 ≤ 8 * ∫ (X : Fin 18 → Space), kinetic ψ X
  rw [integral_eq_lintegral_of_nonneg_ae p m]
  --> ⊢ (∫⁻ (a : Cf), ENNReal.ofReal (∑ i, (‖a i - C‖ ^ 2)⁻¹ * ψ a ^ 2)).toReal ≤ …
  exact ENNReal.toReal_le_of_le_ofReal (by unfold kinetic; positivity) this
lemma aene (i j : Fin 18) : ∀ᵐ X : Cf, i ≠ j → X i ≠ X j := by
  by_cases n : i = j
  --> n : i = j
  · simp [n]
  --> n : ¬i = j
  have := Measure.addHaar_submodule (volume : Measure Cf) (LinearMap.eqLocus (LinearMap.proj i : Cf →ₗ[ℝ] Space) (LinearMap.proj j)) fun h => by
    --> h : (LinearMap.proj i).eqLocus (LinearMap.proj j) = ⊤  ⊢ False
    have := Submodule.eq_top_iff'.1 h (Pi.single i (ee 0))
    --> this : Pi.single i (ee 0) ∈ (LinearMap.proj i).eqLocus (LinearMap.proj j)
    simp [Ne.symm n, ee] at this
  --> this : volume ↑((LinearMap.proj i).eqLocus (LinearMap.proj j)) = 0
  filter_upwards [measure_eq_zero_iff_ae_notMem.1 this] with X h _ using h
theorem many {R nf C D no nuc J} {u v f : ℕ → ℕ → Space → ℝ} {o : ℕ → Space → ℝ} {V : Space → ℝ} {ε : ℕ → ℝ} {P : ℕ → Space} (l : ℕ → ℕ → ℝ)
    (hu : ∀ s m, Dec (u s m)) (hv : ∀ s m, Dec (v s m)) (hf : ∀ s m, Dec (f s m)) (ho : ∀ m, Dec (o m)) (hV : Tmp V) (hε : ∀ c, 0 ≤ ε c) (con : Contr R nf C D)
    (pot : ∀ X : Cf, (∀ i j, i ≠ j → X i ≠ X j) → (∀ i c, X i ≠ P c) → ∀ p (Y : ℕ → ℕ → ℝ),
      (∑ i, V (X i)-J)*p^2 ≤ (potential nuc X+∑ c ∈ range 4, ε c*∑ i, (‖X i-P c‖^2)⁻¹)*p^2+∑ s ∈ range 2, (Half nf (f s) (l s) X p (Y s)+(∑ k ∈ range nf, Y s k^2)/2))
    (one : ∀ φ, Nice φ → ∑ s ∈ range 2, (Nq R nf C D (u s) (v s) (f s) fun a b => ip a φ*ip b φ) ≤ (1/2-4*∑ c ∈ range 4, ε c)*(∫ x, gr φ x)+(∫ x, V x*φ x^2)+∑ j ∈ range no, ip (o j) φ*ip (o j) φ)
    {E} (hE : E ≤ -J-∑ j ∈ range no, 2*ip (o j) (o j)) : EnergyAtLeast 18 9 nuc (min E 0) := by
  intro ψ h c s
  --> ψ : (Fin 18 → Space) → ℝ;  h : ContDiff ℝ (↑⊤) ψ;  c : HasCompactSupport ψ
  --> s : ∀ (i j : Fin 18), i ≠ j → (↑i < 9 ↔ ↑j < 9) → ∀ (x : Fin 18 → Space), ψ (x ∘ ⇑(Equiv.swap i j)) = -ψ x
  --> ⊢ min E 0 * ∫ (x : Fin 18 → Space), ψ x ^ 2 ≤ ∫ (x : Fin 18 → Space), kinetic ψ x + potential nuc x * ψ x ^ 2
  have p0 : 0 ≤ ∫ X, ψ X^2 := by positivity
  by_cases I : Integrable fun x => kinetic ψ x+potential nuc x*ψ x^2
  swap
  --> I : ¬Integrable (fun x => kinetic ψ x + potential nuc x * ψ x ^ 2) volume
  · rw [integral_undef I]; /-> ⊢ min E 0 * ∫ (x : Fin 18 → Space), ψ x ^ 2 ≤ 0 -/ exact mul_nonpos_of_nonpos_of_nonneg (min_le_right _ _) p0
  --> I : Integrable (fun x => kinetic ψ x + potential nuc x * ψ x ^ 2) volume
  grw [min_le_left, hE]
  --> ⊢ (-J - ∑ j ∈ range no, 2 * ip (o j) (o j)) * ∫ (x : Fin 18 → Space), ψ x ^ 2 ≤ …
  obtain ⟨n,dk,lk⟩ := smooth h c
  --> n : ∀ (i : Fin 18) (X : Fin 18 → Space), Nice fun y => ψ (update X i y);  dk : Dec (kinetic ψ)
  --> lk : Lift ψ (fun f => ∫ (x : Space), gr f x) (2 * ∫ (X : Fin 18 → Space), kinetic ψ X)
  have d := Dec.cpt h.continuous c
  --> d : Dec ψ
  have t i : Dec fun X : Cf => V (X i)*ψ X^2 := by
    obtain ⟨c,n,C,C0,h⟩ := hV
    --> con : Contr R nf C✝ D
    --> one : ∀ (φ : Space → ℝ), Nice φ → (∑ s ∈ range 2, Nq R nf C✝ D (u s) (v s) (f s) fun a b => ip a φ * ip b φ) ≤ …
    --> c : Continuous V;  n : ℕ;  C : ℝ;  C0 : 0 ≤ C;  h : ∀ (x : Space), |V x| ≤ C * (1 + ‖x‖) ^ n
    exact d.sq.mul' ⟨by fun_prop, n, C, C0, fun X => by grw [h, norm_le_pi_norm X i]⟩
  have e1 := (Lift.sum fun s => Lift.nq d (hu s) (hv s) (hf s)).le (((lk.mul _).add (.loc t (q := fun φ => ∫ x, V x*φ x^2) (by simp))).add (.sum fun j => .dy d (ho j) (ho j))) n one
  --> e1 : ∑ i ∈ range 2, Nq R nf C D (u i) (v i) (f i) (gam ψ) ≤ ((1 / 2 - 4 * ∑ c ∈ range 4, ε c) * (2 * ∫ (X : Fin 18 → Space), kinetic ψ X) + ∑ i, ∫ (X : Cf), V (X i) * ψ X ^ 2) + ∑ i ∈ range no, gam ψ (o i) (o i)
  choose W dW iW Y hY using fun k => half s d (hu k) (hv k) (hf k) con (l k)
  --> W : ℕ → Cf → ℝ;  dW : ∀ (k : ℕ), Dec (W k)
  --> iW : ∀ (k : ℕ), ∫ (X : Cf), W k X ≤ Nq R nf C D (u k) (v k) (f k) (gam ψ);  Y : ℕ → Cf → ℕ → ℝ
  --> hY : ∀ (k : ℕ) (X : Cf), Half nf (f k) (l k) X (ψ X) (Y k X) + (∑ k_1 ∈ range nf, Y k X k_1 ^ 2) / 2 ≤ W k X
  have e2 := sum_le_sum fun k (_ : k ∈ range 2) => iW k
  --> e2 : ∑ i ∈ range 2, ∫ (X : Cf), W i X ≤ ∑ i ∈ range 2, Nq R nf C D (u i) (v i) (f i) (gam ψ)
  have e3 := sum_le_sum fun k (_ : k ∈ range no) => pauli2 s (ho k) d
  --> e3 : ∑ i ∈ range no, gam ψ (o i) (o i) ≤ ∑ i ∈ range no, 2 * ip (o i) (o i) * ip ψ ψ
  have e4 := sum_le_sum fun k (_ : k ∈ range 4) => mul_le_mul_of_nonneg_left (hardyN h c (P k)).2 (hε k)
  --> e4 : ∑ i ∈ range 4, ε i * ∫ (X : Cf), ∑ i_1, (‖X i_1 - P i‖ ^ 2)⁻¹ * ψ X ^ 2 ≤ ∑ i ∈ range 4, ε i * (8 * ∫ (X : Fin 18 → Space), kinetic ψ X)
  have I2 k (_ : k ∈ range 4) := (hardyN h c (P k)).1.const_mul (ε k)
  --> I2 : ∀ k ∈ range 4, Integrable (fun x => ε k * ∑ i, (‖x i - P k‖ ^ 2)⁻¹ * ψ x ^ 2) volume
  have e5 := integral_mono_ae (f := fun X => kinetic ψ X+∑ i, V (X i)*ψ X^2-J*ψ X^2-∑ k ∈ range 2, W k X) (Dec.int (by dec)) (I.add (integrable_finset_sum _ I2)) (by
    --> ⊢ (fun X => kinetic ψ X + ∑ i, V (X i) * ψ X ^ 2 - J * ψ X ^ 2 - ∑ k ∈ range 2, W k X) ≤ᵐ[volume] (fun x => …) + fun a => ∑ i ∈ range 4, ε i * ∑ i_1, (‖a i_1 - P i‖ ^ 2)⁻¹ * ψ a ^ 2
    filter_upwards [ae_all_iff.2 fun i => ae_all_iff.2 (aene i), ae_all_iff.2 fun i => ae_all_iff.2 fun c => Measure.ae_eval_ne (fun _ : Fin 18 => (volume : Measure Space)) i (P c)] with X a b
    --> X : Fin 18 → Space;  a : ∀ (i i_1 : Fin 18), i ≠ i_1 → X i ≠ X i_1
    --> b : ∀ (i : Fin 18) (i_1 : ℕ), X i ≠ P i_1
    --> ⊢ kinetic ψ X + ∑ i, V (X i) * ψ X ^ 2 - J * ψ X ^ 2 - ∑ k ∈ range 2, W k X ≤ ((fun x => kinetic ψ x + potential nuc x * ψ x ^ 2) + fun a => ∑ i ∈ range 4, ε i * ∑ i_1, (‖a i_1 - P i‖ ^ 2)⁻¹ * ψ a ^ 2) X
    have := pot X a b (ψ X) (Y · X)
    --> this : (∑ i, V (X i) - J) * ψ X ^ 2 ≤ (potential nuc X + ∑ c ∈ range 4, ε c * ∑ i, (‖X i - P c‖ ^ 2)⁻¹) * ψ X ^ 2 + ∑ s ∈ range 2, (Half nf (f s) (l s) X (ψ X) (Y s X) + (∑ k ∈ range nf, Y s X k ^ 2) / 2)
    have := sum_le_sum fun k (_ : k ∈ range 2) => hY k X
    --> this : ∑ i ∈ range 2, (Half nf (f i) (l i) X (ψ X) (Y i X) + (∑ k ∈ range nf, Y i X k ^ 2) / 2) ≤ ∑ i ∈ range 2, W i X
    simp only [Pi.add_apply, ← sum_mul, ← mul_assoc]; /-> ⊢ kinetic ψ X + (∑ i, V (X i)) * ψ X ^ 2 - J * ψ X ^ 2 - ∑ k ∈ range 2, W k X ≤ kinetic ψ X + potential nuc X * ψ X ^ 2 + (∑ i ∈ range 4, ε i * ∑ i_1, (‖X i_1 - P i‖ ^ 2)⁻¹) * ψ X ^ 2 -/ linarith)
  --> e5 : ∫ (x : Fin 18 → Space), kinetic ψ x + ∑ i, V (x i) * ψ x ^ 2 - J * ψ x ^ 2 - ∑ k ∈ range 2, W k x ∂volume ≤ ∫ (x : Fin 18 → Space), ((fun x => kinetic ψ x + potential nuc x * ψ x ^ 2) + fun a => ∑ i ∈ range 4, ε i * ∑ i_1, (‖a i_1 - P i‖ ^ 2)⁻¹ * ψ a ^ 2) x ∂volume
  rw [integral_add' I (integrable_finset_sum _ I2), integral_finset_sum _ I2, isub (by dec) (by dec), isub (by dec) (by dec), iadd dk (by dec), isum fun i _ => t i, isum fun i _ => dW i] at e5
  --> e5 : ∫ (x : Fin 18 → Space), kinetic ψ x ∂volume + ∑ i, ∫ (x : Cf), V (x i) * ψ x ^ 2 ∂volume - ∫ (x : Fin 18 → Space), J * ψ x ^ 2 ∂volume - ∑ i ∈ range 2, ∫ (x : Cf), W i x ∂volume ≤ (∫ (a : Fin 18 → Space), kinetic ψ a + potential nuc a * ψ a ^ 2) + ∑ i ∈ range 4, ∫ (a : Cf), …
  simp only [integral_const_mul] at e5
  --> e5 : … - J * ∫ (a : Fin 18 → Space), ψ a ^ 2 ∂volume - … ≤ … + ∑ x ∈ range 4, ε x * ∫ (a : Cf), ∑ i, (‖a i - P x‖ ^ 2)⁻¹ * ψ a ^ 2
  rw [← sum_mul] at e3 e4
  --> e3 : ∑ i ∈ range no, gam ψ (o i) (o i) ≤ (∑ i ∈ range no, 2 * ip (o i) (o i)) * ip ψ ψ
  --> e4 : … ≤ (∑ i ∈ range 4, ε i) * …
  rw [show ip ψ ψ = ∫ X, ψ X^2 by simp only [ip, pow_two]] at e3
  --> e3 : ∑ i ∈ range no, gam ψ (o i) (o i) ≤ (∑ i ∈ range no, 2 * ip (o i) (o i)) * ∫ (X : Fin 18 → Space), ψ X ^ 2
  linarith
end
class HF : Prop where
  h : Facts
theorem fI1 [H : HF] : type_of% H.h.1 := H.h.1
theorem fI2 [H : HF] : type_of% H.h.2.1 := H.h.2.1
theorem fI3 [H : HF] : type_of% H.h.2.2.1 := H.h.2.2.1
theorem fI4 [H : HF] : type_of% H.h.2.2.2.1 := H.h.2.2.2.1
theorem fSz [H : HF] : type_of% H.h.2.2.2.2.1 := H.h.2.2.2.2.1
theorem fAe [H : HF] : type_of% H.h.2.2.2.2.2.1 := H.h.2.2.2.2.2.1
theorem fGram [H : HF] : type_of% H.h.2.2.2.2.2.2.1 := H.h.2.2.2.2.2.2.1
theorem fCon [H : HF] : type_of% H.h.2.2.2.2.2.2.2.1 := H.h.2.2.2.2.2.2.2.1

-- Left out here: 19 repetitive declarations (fFz, fPr, fGr, …, fEnd).
section
open Numerics
def vec (f : ℕ → ℝ) : Space := !₂[f 0, f 1, f 2]
def OO := vec oc
@[simp] lemma oc0 : oc 0 = 0 := by simp [oc]
@[simp] lemma oc2 : oc 2 = 0 := by simp [oc]
def mo3 (i j k : ℕ) (x : Space) := x 0^i*(x 1-oc 1)^j*x 2^k
def mo (u) := mo3 (ex u 0) (ex u 1) (ex u 2)
lemma tmo3 (i j k) : Tmp (mo3 i j k) := by unfold mo3; /-> ⊢ Tmp fun x => x.ofLp 0 ^ i * (x.ofLp 1 - oc 1) ^ j * x.ofLp 2 ^ k -/ tmp
lemma tmo (u) : Tmp (mo u) := tmo3 ..
lemma rO (x : Space) : ‖x-OO‖^2 = x 0^2+(x 1-oc 1)^2+x 2^2 := by simp [nsq, OO, vec]
lemma trO : Tmp fun x => ‖x-OO‖^2 := by simp only [rO]; /-> ⊢ Tmp fun x => x.ofLp 0 ^ 2 + (x.ofLp 1 - oc 1) ^ 2 + x.ofLp 2 ^ 2 -/ tmp
macro_rules | `(tactic| tmp) => `(tactic| first | ap tmo | ap tmo3 | ap trO)
lemma Z3p {p} (h : 0 < p) : 0 < Z3 p := by unfold Z3; positivity
lemma hmu {m : ℕ → ℝ} {P h : ℝ} (e : ∀ n, m (n+1) = P*m n+n*h*m (n-1)) (n) : m n = m 0*hm n P h := by
  have k k : ∀ j a b, m j = m 0*a → m (j-1) = m 0*b → m (j+k) = m 0*hr k j a b P h := by
    induction k with
    --> ⊢ ∀ (j : ℕ) (a b : ℝ), m j = m 0 * a → m (j - 1) = m 0 * b → m (j + 0) = m 0 * hr 0 j a b P h
    | zero => intro j a b h _; rw [hr]; /-> e : ∀ (n : ℕ), m (n + 1) = P * m n + ↑n * h✝ * m (n - 1);  j : ℕ;  a b : ℝ;  h : m j = m 0 * a;  a✝ : m (j - 1) = m 0 * b  ⊢ m (j + 0) = m 0 * if 0 = 0 then a else hr (0 - 1) (j + 1) (P * a + ↑j * h✝ * b) a P h✝ -/ simpa
    | succ k i =>
      --> i : ∀ (j : ℕ) (a b : ℝ), m j = m 0 * a → m (j - 1) = m 0 * b → m (j + k) = m 0 * hr k j a b P h
      --> ⊢ ∀ (j : ℕ) (a b : ℝ), m j = m 0 * a → m (j - 1) = m 0 * b → m (j + (k + 1)) = m 0 * hr (k + 1) j a b P h
      intro j a b h l; rw [hr, if_neg (by omega), Nat.add_sub_cancel, ← i (j+1) _ _ (by rw [e, h, l]; ring) h]; congr 1; /-> e : ∀ (n : ℕ), m (n + 1) = P * m n + ↑n * h✝ * m (n - 1);  i : ∀ (j : ℕ) (a b : ℝ), m j = m 0 * a → m (j - 1) = m 0 * b → m (j + k) = m 0 * hr k j a b P h✝;  j : ℕ;  a b : ℝ;  h : m j = m 0 * a;  l : m (j - 1) = m 0 * b  ⊢ j + (k + 1) = j + 1 + k -/ omega
  cases n with
  --> ⊢ m 0 = m 0 * hm 0 P h
  | zero => simp [hm]
  --> ⊢ m (n + 1) = m 0 * hm (n + 1) P h
  | succ n => simpa [hm, add_comm 1] using k n 1 P 1 (by simpa [mul_comm] using e 0) (by simp)
lemma hne (n p b) : hn n p b = hm n (b/p) (0.5/p) := by unfold hn hm; /-> ⊢ (if n = 0 then 1 else if n = 0 then 1 else hr (n - 1) 1 (b / p) 1 (b / p) (0.5 / p)) = if n = 0 then 1 else hr (n - 1) 1 (b / p) 1 (b / p) (0.5 / p) -/ split_ifs <;> rfl
lemma d1 {p : ℝ} (h : 0 < p) (P : ℝ) (n : ℕ) : Dec fun x : ℝ => x^n*Real.exp (-p*(x-P)^2) := by
  refine Dec.mul' ?_ (.pow ⟨continuous_id, 1, 1, by simp⟩ n)
  --> ⊢ Dec fun x => Real.exp (-p * (x - P) ^ 2)
  simpa [G, nsq, ee] using (Dec.ga (C := P•ee 0) h).comp (g := fun t : ℝ => t•ee 0) (by fun_prop) (by simp [norm_smul, ee])
def I1 (p P : ℝ) (n : ℕ) := ∫ x : ℝ, x^n*Real.exp (-p*(x-P)^2)
lemma I1r {p : ℝ} (h : 0 < p) (P n) : I1 p P (n+1) = P*I1 p P n+n*(0.5/p)*I1 p P (n-1) := by
  have d := d1 h P
  --> d : ∀ (n : ℕ), Dec fun x => x ^ n * Real.exp (-p * (x - P) ^ 2)
  have := DD.ibp (μ := volume) (v := (1:ℝ)) (g := fun x => n*(x^(n-1)*Real.exp (-p*(x-P)^2))+2*p*P*(x^n*Real.exp (-p*(x-P)^2))-2*p*(x^(n+1)*Real.exp (-p*(x-P)^2))) (fun x => by
    --> x : ℝ
    --> ⊢ HasDerivAt (fun t => (x + t • 1) ^ n * Real.exp (-p * (x + t • 1 - P) ^ 2)) ((fun x => ↑n * (x ^ (n - 1) * Real.exp (-p * (x - P) ^ 2)) + 2 * p * P * (x ^ n * Real.exp (-p * (x - P) ^ 2)) - 2 * p * (x ^ (n + 1) * Real.exp (-p * (x - P) ^ 2))) x) 0
    have a := ((hasDerivAt_id' (0:ℝ)).smul_const (1:ℝ)).const_add x
    --> a : HasDerivAt (fun x_1 => x + x_1 • 1) (1 • 1) 0
    exact ((a.fun_pow n).fun_mul (((a.sub_const P).fun_pow 2).const_mul (-p)).exp).congr_deriv (by simp; ring)) (d n) (by dec)
  --> this : ∫ (x : ℝ), ↑n * (x ^ (n - 1) * Real.exp (-p * (x - P) ^ 2)) + 2 * p * P * (x ^ n * Real.exp (-p * (x - P) ^ 2)) - 2 * p * (x ^ (n + 1) * Real.exp (-p * (x - P) ^ 2)) = 0
  ilin at this
  --> this : ((↑n * ∫ (a : ℝ), a ^ (n - 1) * Real.exp (-p * (a - P) ^ 2)) + 2 * p * P * ∫ (a : ℝ), a ^ n * Real.exp (-p * (a - P) ^ 2)) - 2 * p * ∫ (a : ℝ), a ^ (n + 1) * Real.exp (-p * (a - P) ^ 2) = 0
  change n*I1 p P _+_*I1 p P _-_*I1 p P _ = _ at this
  --> this : ↑n * I1 p P (n - 1) + 2 * p * P * I1 p P n - 2 * p * I1 p P (n + 1) = 0
  field_simp; /-> ⊢ I1 p P (n + 1) * p = P * I1 p P n * p + ↑n * 0.5 * I1 p P (n - 1) -/ linarith
lemma I1e {p : ℝ} (h : 0 < p) (P n) : I1 p P n = √(Real.pi/p)*hm n P (0.5/p) := by
  rw [hmu (I1r h P), ← integral_gaussian, ← integral_sub_right_eq_self _ P]; /-> ⊢ I1 p P 0 * hm n P (0.5 / p) = (∫ (x : ℝ), Real.exp (-p * (x - P) ^ 2) ∂volume) * hm n P (0.5 / p) -/ simp [I1]
lemma I3 (p i j k) (C : Space) : ∫ x, mo3 i j k x*G p C x = I1 p (C 0) i*I1 p (C 1-oc 1) j*I1 p (C 2) k := by
  have := integral_fintype_prod_volume_eq_prod fun (d : Fin 3) (x : ℝ) => x^(![i,j,k] d)*Real.exp (-p*(x-![C 0,C 1-oc 1,C 2] d)^2)
  --> this : ∫ (x : Fin 3 → ℝ), ∏ i_1, x i_1 ^ ![i, j, k] i_1 * Real.exp (-p * (x i_1 - ![C.ofLp 0, C.ofLp 1 - oc 1, C.ofLp 2] i_1) ^ 2) = ∏ i_1, ∫ (x : ℝ), x ^ ![i, j, k] i_1 * Real.exp (-p * (x - ![C.ofLp 0, C.ofLp 1 - oc 1, C.ofLp 2] i_1) ^ 2)
  simp only [Fin.prod_univ_three] at this
  refine Eq.trans ?_ this
  --> ⊢ … = ∫ (x : Fin 3 → ℝ), x 0 ^ ![i, j, k] 0 * Real.exp (-p * (x 0 - ![C.ofLp 0, C.ofLp 1 - oc 1, C.ofLp 2] 0) ^ 2) * (x 1 ^ ![i, j, k] 1 * Real.exp (-p * (x 1 - ![C.ofLp 0, C.ofLp 1 - oc 1, C.ofLp 2] 1) ^ 2)) * (x 2 ^ ![i, j, k] 2 * Real.exp (-p * (x 2 - ![C.ofLp 0, C.ofLp 1 - oc 1, C.ofLp 2] 2) ^ 2))
  rw [← integral_add_right_eq_self _ OO, ← (EuclideanSpace.volume_preserving_symm_measurableEquiv_toLp (Fin 3)).integral_comp']
  refine icg fun x => ?_
  --> x : Space  ⊢ (long)
  simp only [G, nsq, mul_add, Real.exp_add]; simp [mo3, OO, vec]; /-> ⊢ x.ofLp 0 ^ i * x.ofLp 1 ^ j * x.ofLp 2 ^ k * (Real.exp (-(p * (x.ofLp 0 - C.ofLp 0) ^ 2)) * Real.exp (-(p * (x.ofLp 1 + oc 1 - C.ofLp 1) ^ 2)) * Real.exp (-(p * (x.ofLp 2 - C.ofLp 2) ^ 2))) = x.ofLp 0 ^ i * Real.exp (-(p * (x.ofLp 0 - C.ofLp 0) ^ 2)) * (x.ofLp 1 ^ j * Real.exp (-(p * (x.ofLp 1 - (C.ofLp 1 - oc 1)) ^ 2))) * (x.ofLp 2 ^ k * Real.exp (-(p * (x.ofLp 2 - C.ofLp 2) ^ 2))) -/ ring_nf
lemma I3e {p} (h : 0 < p) (i j k) (C : Space) : ∫ x, mo3 i j k x*G p C x = Z3 p*hm i (C 0) (0.5/p)*hm j (C 1-oc 1) (0.5/p)*hm k (C 2) (0.5/p) := by
  simp only [I3, I1e h, Z3]; /-> ⊢ √(Real.pi / p) * hm i (C.ofLp 0) (0.5 / p) * (√(Real.pi / p) * hm j (C.ofLp 1 - oc 1) (0.5 / p)) * (√(Real.pi / p) * hm k (C.ofLp 2) (0.5 / p)) = √(Real.pi / p) ^ 3 * hm i (C.ofLp 0) (0.5 / p) * hm j (C.ofLp 1 - oc 1) (0.5 / p) * hm k (C.ofLp 2) (0.5 / p) -/ ring
lemma IG {p} (h : 0 < p) (C) : ∫ x, G p C x = Z3 p := by simpa [mo3, hm] using I3e h 0 0 0 C
lemma GG {a b} (h : 0 < a+b) (A B x) : G a A x*G b B x = G (red a b) A B*G (a+b) (A+(b/(a+b))•(B-A)) x := by
  simp only [G, ← Real.exp_add, nsq]; congr 1; simp [red]; field_simp; ring
lemma GGc (a b A x) : G a A x*G b A x = G (a+b) A x := by simp only [G, ← Real.exp_add]; /-> ⊢ Real.exp (-a * ‖x - A‖ ^ 2 + -b * ‖x - A‖ ^ 2) = Real.exp (-(a + b) * ‖x - A‖ ^ 2) -/ ring_nf
lemma Gs (a A B) : G a A B = G a B A := by simp only [G, norm_sub_rev]
lemma IGG {a b} (h : 0 < a+b) (A B) : ∫ x, G a A x*G b B x = Z3 (a+b)*G (red a b) A B := by
  simp only [GG h, integral_const_mul, IG h]; /-> ⊢ G (red a b) A B * Z3 (a + b) = Z3 (a + b) * G (red a b) A B -/ ring
lemma hmb {p} (h : 0 < p) (n P) : hm n P (0.5/p) = ∑ i ∈ range (n+1), P^i*hm (n-i) 0 (0.5/p)*n.choose i := by
  have : I1 p P n = ∑ i ∈ range (n+1), P^i*n.choose i*I1 p 0 (n-i) := by
    simp only [I1, ← integral_const_mul]
    --> ⊢ ∫ (x : ℝ), x ^ n * Real.exp (-p * (x - P) ^ 2) = ∑ i ∈ range (n + 1), ∫ (a : ℝ), P ^ i * ↑(n.choose i) * (a ^ (n - i) * Real.exp (-p * (a - 0) ^ 2))
    rw [← isum fun _ _ => (d1 h _ _).mul' (.const _), ← integral_add_left_eq_self _ P]
    --> ⊢ ∫ (x : ℝ), (P + x) ^ n * Real.exp (-p * (P + x - P) ^ 2) ∂volume = ∫ (x : ℝ), ∑ i ∈ range (n + 1), P ^ i * ↑(n.choose i) * (x ^ (n - i) * Real.exp (-p * (x - 0) ^ 2)) ∂volume
    refine icg fun x => ?_
    --> x : ℝ
    --> ⊢ (P + x) ^ n * Real.exp (-p * (P + x - P) ^ 2) = ∑ i ∈ range (n + 1), P ^ i * ↑(n.choose i) * (x ^ (n - i) * Real.exp (-p * (x - 0) ^ 2))
    rw [add_pow, sum_mul]; /-> ⊢ ∑ i ∈ range (n + 1), P ^ i * x ^ (n - i) * ↑(n.choose i) * Real.exp (-p * (P + x - P) ^ 2) = … -/ exact sum_congr rfl fun _ _ => by ring_nf
  simp only [I1e h] at this
  --> this : √(Real.pi / p) * hm n P (0.5 / p) = ∑ x ∈ range (n + 1), P ^ x * ↑(n.choose x) * (√(Real.pi / p) * hm (n - x) 0 (0.5 / p))
  apply mul_left_cancel₀ (by positivity : √(Real.pi/p) ≠ 0)
  --> ⊢ √(Real.pi / p) * hm n P (0.5 / p) = √(Real.pi / p) * …
  rw [this, mul_sum]; /-> ⊢ ∑ x ∈ range (n + 1), P ^ x * ↑(n.choose x) * (√(Real.pi / p) * hm (n - x) 0 (0.5 / p)) = ∑ i ∈ range (n + 1), √(Real.pi / p) * (P ^ i * hm (n - i) 0 (0.5 / p) * ↑(n.choose i)) -/ exact sum_congr rfl fun _ _ => by ring
def NG (P : ℕ → ℝ) (x : Space) := Real.exp (-P 3*‖x-OO‖^2+2*(P 0*x 0+P 1*(x 1-oc 1)+P 2*x 2)-P 4)
lemma NGe {P : ℕ → ℝ} (h : 0 < P 3) : NG P = fun x => Real.exp ((P 0*P 0+P 1*P 1+P 2*P 2)/P 3-P 4)*G (P 3) !₂[P 0/P 3,P 1/P 3+oc 1,P 2/P 3] x := by
  ext x; simp only [NG, G, ← Real.exp_add, nsq]; congr 1; simp [OO, vec]; field_simp; /-> x : Space  ⊢ P 3 * (-(P 3 * (x.ofLp 0 ^ 2 + (x.ofLp 1 - oc 1) ^ 2 + x.ofLp 2 ^ 2)) + 2 * (x.ofLp 0 * P 0 + (x.ofLp 1 - oc 1) * P 1 + x.ofLp 2 * P 2) - P 4) = P 0 ^ 2 + P 1 ^ 2 + P 2 ^ 2 - P 3 * P 4 + -((P 3 * x.ofLp 0 - P 0) ^ 2 + (P 3 * x.ofLp 1 - (P 1 + P 3 * oc 1)) ^ 2 + (P 3 * x.ofLp 2 - P 2) ^ 2) -/ ring
lemma dNG {P : ℕ → ℝ} (h : 0 < P 3) : Dec (NG P) := by rw [NGe h]; /-> ⊢ Dec fun x => Real.exp ((P 0 * P 0 + P 1 * P 1 + P 2 * P 2) / P 3 - P 4) * G (P 3) !₂[P 0 / P 3, P 1 / P 3 + oc 1, P 2 / P 3] x -/ dec
lemma ING {P : ℕ → ℝ} (h : 0 < P 3) (u) : ∫ x, mo u x*NG P x = ngw (P 3) (P 0) (P 1) (P 2) (P 4)*hn (ex u 0) (P 3) (P 0)*hn (ex u 1) (P 3) (P 1)*hn (ex u 2) (P 3) (P 2) := by
  simp only [NGe h, mo, mul_left_comm (mo3 ..), integral_const_mul, I3e h, hne, ngw]; simp [mul_comm, mul_assoc, mul_left_comm]
lemma Inint {p} (h : 0 < p) (u) : ∫ x, mo u x*G p OO x = nint u p 0 0 := by
  simp [mo, I3e h, nint, ngw, hne, OO, vec]
lemma IAA {p} (h : 0 < p) (u) : ∫ x, mo u x*G p OO x = AA u*pw p (dg u) := by
  have k n : I1 p 0 n = I1 1 0 n*(1/√p)^(n+1) := by
    have := Measure.integral_comp_mul_left (fun x : ℝ => x^n*Real.exp (-1*(x-0)^2)) √p
    --> this : ∫ (x : ℝ), (√p * x) ^ n * Real.exp (-1 * (√p * x - 0) ^ 2) = |(√p)⁻¹| • ∫ (y : ℝ), y ^ n * Real.exp (-1 * (y - 0) ^ 2)
    have q : 0 < √p := by positivity
    simp [mul_pow, h.le, mul_assoc, integral_const_mul, abs_of_pos q] at this
    --> this : √p ^ n * ∫ (a : ℝ), a ^ n * Real.exp (-(p * a ^ 2)) = (√p)⁻¹ * ∫ (y : ℝ), y ^ n * Real.exp (-y ^ 2)
    simp [I1]; rw [← (eq_inv_mul_iff_mul_eq₀ q.ne').1 this]; field_simp; /-> ⊢ (∫ (x : ℝ), x ^ n * Real.exp (-(p * x ^ 2))) * √p ^ (n + 1) = (∫ (x : ℝ), x ^ n * Real.exp (-(p * x ^ 2))) * √p * √p ^ n -/ ring
  rw [AA, ← Inint one_pos]; simp [mo, I3, OO, vec, k, pw, dg]; /-> ⊢ I1 1 0 (ex u 0) * (√p ^ (ex u 0 + 1))⁻¹ * (I1 1 0 (ex u 1) * (√p ^ (ex u 1 + 1))⁻¹) * (I1 1 0 (ex u 2) * (√p ^ (ex u 2 + 1))⁻¹) = I1 1 0 (ex u 0) * I1 1 0 (ex u 1) * I1 1 0 (ex u 2) * (√p ^ (ex u 0 + ex u 1 + ex u 2 + 3))⁻¹ -/ ring
lemma Irp {p} (h : 0 < p) (n) : ∀ i j k, ∫ x, (‖x-OO‖^2)^n*(mo3 i j k x*G p OO x) = (∫ x, mo3 i j k x*G p OO x)*∏ l ∈ range n, (i+j+k+3+2*l:ℕ)/(2*p) := by
  induction n with
  --> ⊢ ∀ (i j k : ℕ), ∫ (x : Space), (‖x - OO‖ ^ 2) ^ 0 * (mo3 i j k x * G p OO x) = … * ∏ l ∈ range 0, ↑(i + j + k + 3 + 2 * l) / (2 * p)
  | zero => simp
  | succ n ih =>
    --> ih : ∀ (i j k : ℕ), ∫ (x : Space), (‖x - OO‖ ^ 2) ^ n * (mo3 i j k x * G p OO x) = (∫ (x : Space), mo3 i j k x * G p OO x) * ∏ l ∈ range n, ↑(i + j + k + 3 + 2 * l) / (2 * p)
    --> ⊢ ∀ (i j k : ℕ), ∫ (x : Space), (‖x - OO‖ ^ 2) ^ (n + 1) * (mo3 i j k x * G p OO x) = … * ∏ l ∈ range (n + 1), ↑(i + j + k + 3 + 2 * l) / (2 * p)
    intro i j k
    --> i j k : ℕ
    have r n : I1 p 0 (n+2) = (n+1)*(0.5/p)*I1 p 0 n := by simpa using I1r h 0 (n+1)
    rw [icg (g := fun x => (‖x-OO‖^2)^n*(mo3 (i+2) j k x*G p OO x)+(‖x-OO‖^2)^n*(mo3 i (j+2) k x*G p OO x)+(‖x-OO‖^2)^n*(mo3 i j (k+2) x*G p OO x)) fun x => by simp only [rO, mo3]; /-> x : Space  ⊢ (long) -/ ring]
    --> ⊢ ∫ (x : Space), (‖x - OO‖ ^ 2) ^ n * (mo3 (i + 2) j k x * G p OO x) + (‖x - OO‖ ^ 2) ^ n * (mo3 i (j + 2) k x * G p OO x) + (‖x - OO‖ ^ 2) ^ n * (mo3 i j (k + 2) x * G p OO x) ∂volume = …
    ilin; simp only [ih, I3, prod_range_succ']
    simp only [show OO 0 = 0 from oc0, show OO 2 = 0 from oc2, show OO 1 = oc 1 from rfl, sub_self, r]; push_cast; ring_nf
def ω (k) (x : Space) := 1+Real.exp (-lam k*x 1)+ep k*(‖x-OO‖^2)^pp
lemma Iom {p} (h : 0 < p) (k u) : Dec (fun x => ω k x*(mo u x*G p OO x)) ∧ ∫ x, ω k x*(mo u x*G p OO x) = om k p u := by
  let P (d : ℕ) := [0, -lam k/2, 0, p, lam k*oc 1].getD d 0
  have d := dNG (P := P) h
  --> d : Dec (NG P)
  have e x : ω k x*(mo u x*G p OO x) = mo u x*G p OO x+mo u x*NG P x+ep k*((‖x-OO‖^2)^pp*(mo u x*G p OO x)) := by
    have : NG P x = Real.exp (-lam k*x 1)*G p OO x := by simp [NG, G, ← Real.exp_add, P]; /-> ⊢ -(p * ‖x - OO‖ ^ 2) + 2 * (-lam k / 2 * (x.ofLp 1 - oc 1)) - lam k * oc 1 = -(lam k * x.ofLp 1) + -(p * ‖x - OO‖ ^ 2) -/ ring
    rw [this, ω]; /-> ⊢ (1 + Real.exp (-lam k * x.ofLp 1) + ep k * (‖x - OO‖ ^ 2) ^ pp) * (mo u x * G p OO x) = mo u x * G p OO x + mo u x * (Real.exp (-lam k * x.ofLp 1) * G p OO x) + … -/ ring
  simp only [e]; refine ⟨by dec, ?_⟩
  --> ⊢ ∫ (x : Space), mo u x * G p OO x + mo u x * NG P x + ep k * ((‖x - OO‖ ^ 2) ^ pp * (mo u x * G p OO x)) = om k p u
  ilin; rw [ING (P := P) h, mo, Irp h, ← mo, Inint h, om, dg]
  --> ⊢ nint u p 0 0 + ngw (P 3) (P 0) (P 1) (P 2) (P 4) * hn (ex u 0) (P 3) (P 0) * hn (ex u 1) (P 3) (P 1) * hn (ex u 2) (P 3) (P 2) + ep k * (nint u p 0 0 * ∏ l ∈ range pp, ↑(ex u 0 + ex u 1 + ex u 2 + 3 + 2 * l) / (2 * p)) = nint u p 0 0 * (1 + ep k * ∏ i ∈ range pp, ↑(ex u 0 + ex u 1 + ex u 2 + 3 + 2 * i) / (2 * p)) + nint u p (-lam k / 2) (lam k * oc 1)
  change _+nint u p (-lam k/2) (lam k*oc 1)+_ = _; /-> ⊢ nint u p 0 0 + … + ep k * (nint u p 0 0 * ∏ l ∈ range pp, ↑(ex u 0 + ex u 1 + ex u 2 + 3 + 2 * l) / (2 * p)) = nint u p 0 0 * (1 + ep k * ∏ i ∈ range pp, ↑(ex u 0 + ex u 1 + ex u 2 + 3 + 2 * i) / (2 * p)) + nint u p (-lam k / 2) (lam k * oc 1) -/ ring
def Pol (D) (c : ℕ → ℝ) (x) := ∑ u ∈ range (nm D), c u*mo u x
lemma tPol (D c) : Tmp (Pol D c) := by
  unfold Pol; rw [← Finset.sum_fn]; /-> ⊢ Tmp (∑ c_1 ∈ range (nm D), fun x => c c_1 * mo c_1 x) -/ exact Finset.sum_induction _ Tmp (fun _ _ => Tmp.add) (.const 0) fun i _ => by tmp
macro_rules | `(tactic| tmp) => `(tactic| ap tPol)
lemma Psum (D n x) (c : ℕ → ℕ → ℝ) : Pol D (fun u => ∑ i ∈ range n, c u i) x = ∑ i ∈ range n, Pol D (fun u => c u i) x := by
  simp only [Pol, sum_mul]; /-> ⊢ ∑ x_1 ∈ range (nm D), ∑ i ∈ range n, c x_1 i * mo x_1 x = ∑ i ∈ range n, ∑ x_1 ∈ range (nm D), c x_1 i * mo x_1 x -/ exact sum_comm
lemma Padd (D x) (c e : ℕ → ℝ) : Pol D (fun u => c u+e u) x = Pol D c x+Pol D e x := by simp only [Pol, add_mul, sum_add_distrib]
lemma Psub (D x) (c e : ℕ → ℝ) : Pol D (fun u => c u-e u) x = Pol D c x-Pol D e x := by simp only [Pol, sub_mul, sum_sub_distrib]
lemma Pmul (D x a) (c : ℕ → ℝ) : Pol D (fun u => a*c u) x = a*Pol D c x := by simp only [Pol, mul_sum, mul_assoc]
lemma Pcg {D x c e} (h : ∀ u < nm D, c u = e u) : Pol D c x = Pol D e x := sum_congr rfl fun u k => by rw [h u (mem_range.1 k)]
lemma nmm : Monotone nm := fun a b h => by unfold nm; /-> ⊢ a * (a + 1) * (a + 2) / 6 ≤ b * (b + 1) * (b + 2) / 6 -/ gcongr
lemma scg {n} {f g : ℕ → ℝ} (h : ∀ i < n, f i = g i) : ∑ i ∈ range n, f i = ∑ i ∈ range n, g i := sum_congr rfl fun i k => h i (mem_range.1 k)
lemma sle {n} {f g : ℕ → ℝ} (h : ∀ i < n, f i ≤ g i) : ∑ i ∈ range n, f i ≤ ∑ i ∈ range n, g i := sum_le_sum fun i k => h i (mem_range.1 k)
lemma sz {n} {f : ℕ → ℝ} (h : ∀ i < n, f i = 0) : ∑ i ∈ range n, f i = 0 := (scg h).trans sum_const_zero
lemma rsum {n a l} {f : ℕ → ℝ} (h : a+l ≤ n) (z : ∀ i < n, (a ≤ i ∧ i < a+l) ∨ f i = 0) : ∑ i ∈ range n, f i = ∑ i ∈ range l, f (a+i) := by
  obtain ⟨k,rfl⟩ := Nat.exists_eq_add_of_le h
  --> k : ℕ;  h : a + l ≤ a + l + k;  z : ∀ i < a + l + k, a ≤ i ∧ i < a + l ∨ f i = 0
  --> ⊢ ∑ i ∈ range (a + l + k), f i = ∑ i ∈ range l, f (a + i)
  rw [sum_range_add, sum_range_add, sz (n := a), sz (n := k)]; /-> ⊢ 0 + ∑ x ∈ range l, f (a + x) + 0 = ∑ i ∈ range l, f (a + i) -/ ring
  --> ⊢ ∀ i < k, f (a + l + i) = 0
  all_goals exact fun i _ => (z _ (by omega)).resolve_left (by omega)
lemma site {n m} (h : m ≤ n) (f : ℕ → ℝ) : ∑ i ∈ range n, (if i < m then f i else 0) = ∑ i ∈ range m, f i := by
  rw [← sum_filter]; congr 1; ext; simp; omega
lemma flat {o : ℕ → ℕ} (m : Monotone o) (z : o 0 = 0) (f : ℕ → ℝ) (n) : ∑ i ∈ range (o n), f i = ∑ t ∈ range n, ∑ j ∈ range (o (t+1)-o t), f (o t+j) := by
  induction n with
  --> ⊢ ∑ i ∈ range (o 0), f i = ∑ t ∈ range 0, ∑ j ∈ range (o (t + 1) - o t), f (o t + j)
  | zero => simp [z]
  --> i : ∑ i ∈ range (o n), f i = ∑ t ∈ range n, ∑ j ∈ range (o (t + 1) - o t), f (o t + j)
  --> ⊢ ∑ i ∈ range (o (n + 1)), f i = ∑ t ∈ range (n + 1), ∑ j ∈ range (o (t + 1) - o t), f (o t + j)
  | succ n i => rw [sum_range_succ, ← i, ← sum_range_add, Nat.add_sub_cancel' (m n.le_succ)]
lemma flat2 (n) (f : ℕ → ℕ → ℝ) : ∑ t ∈ range (2*n), f (t/2) (t%2) = ∑ j ∈ range n, ∑ s ∈ range 2, f j s := by
  induction n with
  --> ⊢ ∑ t ∈ range (2 * 0), f (t / 2) (t % 2) = ∑ j ∈ range 0, ∑ s ∈ range 2, f j s
  | zero => simp
  --> i : ∑ t ∈ range (2 * n), f (t / 2) (t % 2) = ∑ j ∈ range n, ∑ s ∈ range 2, f j s
  --> ⊢ ∑ t ∈ range (2 * (n + 1)), f (t / 2) (t % 2) = ∑ j ∈ range (n + 1), ∑ s ∈ range 2, f j s
  | succ n i => rw [mul_add, sum_range_add, i, sum_range_succ _ n]; congr 1; /-> ⊢ ∑ x ∈ range (2 * 1), f ((2 * n + x) / 2) ((2 * n + x) % 2) = ∑ s ∈ range 2, f n s -/ exact scg fun s _ => by congr 1 <;> omega
def sig (s : ℕ) (x : Space) : Space := !₂[sg s 0*x 0, sg s 0*x 1, x 2]
def rot (g : ℕ) (x : Space) : Space := !₂[cs g*x 0+-sn g*x 2, x 1, sn g*x 0+cs g*x 2]
@[simp] lemma sig0 (x) : sig 0 x = x := by ext d; /-> d : Fin 3  ⊢ (sig 0 x).ofLp d = x.ofLp d -/ fin_cases d <;> simp [sig, sg]
@[simp] lemma sigs (s x) : sig s (sig s x) = x := by ext d; /-> d : Fin 3  ⊢ (sig s (sig s x)).ofLp d = x.ofLp d -/ by_cases h : s = 1 <;> fin_cases d <;> simp [sig, sg, h]
lemma sigv (s f) : sig s (vec f) = vec fun d => sg s d*f d := by simp [sig, vec, sg]
def Iso (f : Space → Space) := ∃ L : Space ≃ₗᵢ[ℝ] Space, ⇑L = f
lemma Iso.mk {f : Space → Space} (a : ∀ x y, f (x+y) = f x+f y) (b : ∀ (c : ℝ) x, f (c•x) = c•f x) (c : ∀ x, ‖f x‖^2 = ‖x‖^2) : Iso f :=
  ⟨LinearIsometry.toLinearIsometryEquiv ⟨⟨⟨f,a⟩,b⟩, fun x => by simpa using c x⟩ rfl, rfl⟩
lemma isig (s) : Iso (sig s) := by
  refine .mk (fun x y => ?_) (fun x y => ?_) fun x => ?_
  --> x y : Space  ⊢ sig s (x + y) = sig s x + sig s y
  iterate 2 ext d; fin_cases d <;> simp [sig] <;> ring
  --> x : Space  ⊢ ‖sig s x‖ ^ 2 = ‖x‖ ^ 2
  by_cases h : s = 1 <;> simp [EuclideanSpace.norm_sq_eq, Fin.sum_univ_three, sig, sg, h]
lemma irot (g) : Iso (rot g) := by
  refine .mk (fun x y => ?_) (fun x y => ?_) fun x => ?_
  --> x y : Space  ⊢ rot g (x + y) = rot g x + rot g y
  iterate 2 ext d; fin_cases d <;> simp [rot] <;> ring
  --> x : Space  ⊢ ‖rot g x‖ ^ 2 = ‖x‖ ^ 2
  simp [EuclideanSpace.norm_sq_eq, Fin.sum_univ_three, rot, cs, sn]; /-> ⊢ (Real.cos (th g) * x.ofLp 0 + -(Real.sin (th g) * x.ofLp 2)) ^ 2 + x.ofLp 1 ^ 2 + (Real.sin (th g) * x.ofLp 0 + Real.cos (th g) * x.ofLp 2) ^ 2 = x.ofLp 0 ^ 2 + x.ofLp 1 ^ 2 + x.ofLp 2 ^ 2 -/ linear_combination (x 0^2+x 2^2)*Real.cos_sq_add_sin_sq (th g)
def io (g s x) := rot g (sig s x)
lemma iio (g s) : Iso (io g s) := by
  obtain ⟨a,h⟩ := irot g; obtain ⟨b,k⟩ := isig s
  --> a : Space ≃ₗᵢ[ℝ] Space;  h : ⇑a = rot g;  b : Space ≃ₗᵢ[ℝ] Space;  k : ⇑b = sig s
  exact ⟨b.trans a, funext fun x => by simp [h, k, io]⟩
lemma Iso.dc {i} {f : Space → ℝ} (h : Iso i) (d : Dec f) : Dec fun x => f (i x) := by
  obtain ⟨a,rfl⟩ := h; /-> a : Space ≃ₗᵢ[ℝ] Space  ⊢ Dec fun x => f (a x) -/ exact d.comp a.continuous (by simp)
lemma Iso.int {i} (h : Iso i) (f : Space → ℝ) : ∫ x, f (i x) = ∫ x, f x := by
  obtain ⟨a,rfl⟩ := h; /-> a : Space ≃ₗᵢ[ℝ] Space  ⊢ ∫ (x : Space), f (a x) = ∫ (x : Space), f x -/ exact MeasureTheory.integral_comp a f
lemma Iso.n {i} (h : Iso i) (x y) : ‖i x-i y‖ = ‖x-y‖ := by obtain ⟨a,rfl⟩ := h; /-> a : Space ≃ₗᵢ[ℝ] Space  ⊢ ‖a x - a y‖ = ‖x - y‖ -/ rw [← map_sub, a.norm_map]
lemma Iso.g {i} (h : Iso i) (a x y) : G a (i x) (i y) = G a x y := by simp only [G, h.n]
lemma Gsig (a C s x) : G a C (sig s x) = G a (sig s C) x := by rw [← (isig s).g, sigs]
lemma Grot (a g x) : G a OO (rot g x) = G a OO x := by rw [← (irot g).g a OO x]; congr; /-> ⊢ OO = rot g OO -/ simp [rot, OO, vec]
variable [HF]
lemma exix {i j k} (h : i+j+k < 25) : ex (ix i j k) 0 = i ∧ ex (ix i j k) 1 = j ∧ ex (ix i j k) 2 = k ∧ ix i j k < nm (i+j+k+1) :=
  (fI1 i (by omega) j (by omega) k (by omega)).resolve_left (by omega)
lemma dgl {D u} (h : u < nm D) (k : D ≤ 13) : ex u 0+ex u 1+ex u 2 < D := fI2 D (by omega) u h
lemma mo0 (x) : mo 0 x = 1 := by
  have := dgl (D := 1) (u := 0) (by simp [nm]) (by simp)
  --> this : ex 0 0 + ex 0 1 + ex 0 2 < 1
  simp_all [mo, mo3]
lemma Pdl {D i j k} (h : i+j+k < D) (l : D ≤ 13) (c x) : Pol D (fun v => if ix i j k = v then c else 0) x = c*mo3 i j k x := by
  obtain ⟨a,b,c,d⟩ := @exix _ i j k (by omega)
  --> a : ex (ix i j k) 0 = i;  b : ex (ix i j k) 1 = j;  c : ex (ix i j k) 2 = k
  --> d : ix i j k < nm (i + j + k + 1)
  --> ⊢ Pol D (fun v => if ix i j k = v then c✝ else 0) x = c✝ * mo3 i j k x
  simp [Pol, d.trans_le (nmm h), mo, a, b, c]
lemma mls {u v D E} (h : u < nm D) (k : v < nm E) (a : D ≤ 13) (b : E ≤ 13) : (∀ x, mo (ml u v) x = mo u x*mo v x) ∧ dg (ml u v) = dg u+dg v ∧ ml u v < nm (D+E-1) := by
  have := dgl h a; have := dgl k b
  --> this✝ : ex u 0 + ex u 1 + ex u 2 < D;  this : ex v 0 + ex v 1 + ex v 2 < E
  obtain ⟨a,b,c,d⟩ := @exix _ (ex u 0+ex v 0) (ex u 1+ex v 1) (ex u 2+ex v 2) (by omega)
  --> a : ex (ix (ex u 0 + ex v 0) (ex u 1 + ex v 1) (ex u 2 + ex v 2)) 0 = ex u 0 + ex v 0
  --> b : ex (ix (ex u 0 + ex v 0) (ex u 1 + ex v 1) (ex u 2 + ex v 2)) 1 = ex u 1 + ex v 1
  --> c : ex (ix (ex u 0 + ex v 0) (ex u 1 + ex v 1) (ex u 2 + ex v 2)) 2 = ex u 2 + ex v 2
  --> d : ix (ex u 0 + ex v 0) (ex u 1 + ex v 1) (ex u 2 + ex v 2) < nm (ex u 0 + ex v 0 + (ex u 1 + ex v 1) + (ex u 2 + ex v 2) + 1)
  simp only [mo, mo3, dg, ml, a, b, c]
  exact ⟨fun x => by ring, by ring, d.trans_le (nmm (by omega))⟩
lemma Pdv {u D E} (h : u < nm D) (a : D ≤ 7) (b : E ≤ 7) (c : ℕ → ℝ) (x) : Pol (D+E-1) (fun w => if dv w u < nm E then c (dv w u) else 0) x = mo u x*Pol E c x := by
  have l {D} (h : D ≤ 13) : nm D ≤ 455 := (nmm h).trans (by simp [nm])
  have := @l D (by omega); have := @l E (by omega); have := @l (D+E-1) (by omega)
  --> this✝¹ : nm D ≤ 455;  this✝ : nm E ≤ 455;  this : nm (D + E - 1) ≤ 455
  trans ∑ w ∈ range (nm (D+E-1)), ∑ v ∈ range (nm E), if dv w u = v then c v*mo w x else 0
  --> ⊢ … = ∑ w ∈ range (nm (D + E - 1)), ∑ v ∈ range (nm E), if dv w u = v then c v * mo w x else 0
  · simp [Pol]
  --> ⊢ (∑ w ∈ range (nm (D + E - 1)), ∑ v ∈ range (nm E), if dv w u = v then c v * mo w x else 0) = mo u x * Pol E c x
  rw [sum_comm, Pol, mul_sum]; refine scg fun v k => ?_
  --> v : ℕ;  k : v < nm E
  --> ⊢ (∑ x_1 ∈ range (nm (D + E - 1)), if dv x_1 u = v then c v * mo x_1 x else 0) = mo u x * (c v * mo v x)
  obtain ⟨p,-,q⟩ := mls h k (by omega) (by omega)
  --> p : ∀ (x : Space), mo (ml u v) x = mo u x * mo v x;  q : ml u v < nm (D + E - 1)
  rw [scg (g := fun w => if ml u v = w then c v*mo w x else 0)]
  --> ⊢ (∑ i ∈ range (nm (D + E - 1)), if ml u v = i then c v * mo i x else 0) = mo u x * (c v * mo v x)
  · simp [p, q]; /-> ⊢ c v * (mo u x * mo v x) = mo u x * (c v * mo v x) -/ ring
  --> ⊢ ∀ i < nm (D + E - 1), (if dv i u = v then c v * mo i x else 0) = if ml u v = i then c v * mo i x else 0
  refine fun w m => if_congr ⟨?_, ?_⟩ rfl rfl <;> rintro rfl
  --> w : ℕ;  m : w < nm (D + E - 1);  k : dv w u < nm E
  --> p : ∀ (x : Space), mo (ml u (dv w u)) x = mo u x * mo (dv w u) x;  q : ml u (dv w u) < nm (D + E - 1)
  --> ⊢ ml u (dv w u) = w
  · exact (fI3 u (by omega) w (by omega)).2.resolve_left (by omega)
  --> m : ml u v < nm (D + E - 1)  ⊢ dv (ml u v) u = v
  · exact (fI3 u (by omega) v (by omega)).1.resolve_left (by omega)
lemma Prot {D} (h : D ≤ 13) (g x) (c : ℕ → ℝ) : Pol D (fun v => ∑ u ∈ range (nm D), c u*Rot g v u) x = Pol D c (rot g x) := by
  simp only [Rot, Psum, Pmul]; refine scg fun u k => ?_; congr 1
  --> u : ℕ;  k : u < nm D
  --> ⊢ ∑ x_1 ∈ range (ex u 0 + 1), ∑ i ∈ range (ex u 2 + 1), Pol D (fun u_1 => if ix (x_1 + i) (ex u 1) (ex u 0 - x_1 + (ex u 2 - i)) = u_1 then cs g ^ x_1 * (-sn g) ^ (ex u 0 - x_1) * ↑((ex u 0).choose x_1) * sn g ^ i * cs g ^ (ex u 2 - i) * ↑((ex u 2).choose i) else 0) x = mo u (rot g x)
  have := dgl k h
  --> this : ex u 0 + ex u 1 + ex u 2 < D
  change _ = (cs g*x 0+-sn g*x 2)^_*(x 1-oc 1)^_*(sn g*x 0+cs g*x 2)^_
  --> ⊢ … = (cs g * x.ofLp 0 + -sn g * x.ofLp 2) ^ ex u 0 * (x.ofLp 1 - oc 1) ^ ex u 1 * (sn g * x.ofLp 0 + cs g * x.ofLp 2) ^ ex u 2
  rw [add_pow, add_pow, sum_mul, sum_mul_sum]; refine scg fun i _ => scg fun j _ => ?_
  --> i : ℕ;  x✝¹ : i < ex u 0 + 1;  j : ℕ;  x✝ : j < ex u 2 + 1
  --> ⊢ Pol D (fun u_1 => if ix (i + j) (ex u 1) (ex u 0 - i + (ex u 2 - j)) = u_1 then cs g ^ i * (-sn g) ^ (ex u 0 - i) * ↑((ex u 0).choose i) * sn g ^ j * cs g ^ (ex u 2 - j) * ↑((ex u 2).choose j) else 0) x = (cs g * x.ofLp 0) ^ i * (-sn g * x.ofLp 2) ^ (ex u 0 - i) * ↑((ex u 0).choose i) * (x.ofLp 1 - oc 1) ^ ex u 1 * ((sn g * x.ofLp 0) ^ j * (cs g * x.ofLp 2) ^ (ex u 2 - j) * ↑((ex u 2).choose j))
  rw [Pdl (by omega) h]; simp only [mo3, mul_pow]; /-> ⊢ … * (x.ofLp 0 ^ (i + j) * (x.ofLp 1 - oc 1) ^ ex u 1 * x.ofLp 2 ^ (ex u 0 - i + (ex u 2 - j))) = cs g ^ i * x.ofLp 0 ^ i * ((-sn g) ^ (ex u 0 - i) * x.ofLp 2 ^ (ex u 0 - i)) * ↑((ex u 0).choose i) * (x.ofLp 1 - oc 1) ^ ex u 1 * (sn g ^ j * x.ofLp 0 ^ j * (cs g ^ (ex u 2 - j) * x.ofLp 2 ^ (ex u 2 - j)) * ↑((ex u 2).choose j)) -/ ring
lemma Psig {D} (h : D ≤ 13) (x) (c : ℕ → ℝ) : Pol D (fun v => ∑ u ∈ range (nm D), c u*Sig v u) x = Pol D c (sig 1 x) := by
  simp only [Sig, Psum, Pmul]; refine scg fun u k => ?_; congr 1
  --> u : ℕ;  k : u < nm D
  --> ⊢ ∑ i ∈ range (ex u 1 + 1), Pol D (fun u_1 => if ix (ex u 0) i (ex u 2) = u_1 then (-1) ^ ex u 0 * (-1) ^ i * (-2 * oc 1) ^ (ex u 1 - i) * ↑((ex u 1).choose i) else 0) x = mo u (sig 1 x)
  have := dgl k h
  --> this : ex u 0 + ex u 1 + ex u 2 < D
  change _ = (-1*x 0)^_*(-1*x 1-oc 1)^_*x 2^_
  --> ⊢ … = (-1 * x.ofLp 0) ^ ex u 0 * (-1 * x.ofLp 1 - oc 1) ^ ex u 1 * x.ofLp 2 ^ ex u 2
  rw [show -1*x 1-oc 1 = -1*(x 1-oc 1)+-2*oc 1 by ring, add_pow, mul_sum, sum_mul]; refine scg fun i _ => ?_
  --> i : ℕ;  x✝ : i < ex u 1 + 1
  --> ⊢ … = (-1 * x.ofLp 0) ^ ex u 0 * ((-1 * (x.ofLp 1 - oc 1)) ^ i * (-2 * oc 1) ^ (ex u 1 - i) * ↑((ex u 1).choose i)) * x.ofLp 2 ^ ex u 2
  rw [Pdl (by omega) h]; simp only [mo3, mul_pow]; /-> ⊢ (-1) ^ ex u 0 * (-1) ^ i * ((-2) ^ (ex u 1 - i) * oc 1 ^ (ex u 1 - i)) * ↑((ex u 1).choose i) * (x.ofLp 0 ^ ex u 0 * (x.ofLp 1 - oc 1) ^ i * x.ofLp 2 ^ ex u 2) = (-1) ^ ex u 0 * x.ofLp 0 ^ ex u 0 * ((-1) ^ i * (x.ofLp 1 - oc 1) ^ i * ((-2) ^ (ex u 1 - i) * oc 1 ^ (ex u 1 - i)) * ↑((ex u 1).choose i)) * x.ofLp 2 ^ ex u 2 -/ ring
lemma Pcv {a b D u} (p : 0 < a+b) (h : D ≤ 13) (k : u < nm D) (x) : ∫ z, mo u z*(G a OO z*G b x z) = Pol D (cv a b u) x*G (red a b) OO x := by
  have := dgl k h
  --> this : ex u 0 + ex u 1 + ex u 2 < D
  simp only [GG p, mo, mul_left_comm (mo3 ..), integral_const_mul, I3e p]
  --> ⊢ G (red a b) OO x * (Z3 (a + b) * hm (ex u 0) ((OO + (b / (a + b)) • (x - OO)).ofLp 0) (0.5 / (a + b)) * hm (ex u 1) ((OO + (b / (a + b)) • (x - OO)).ofLp 1 - oc 1) (0.5 / (a + b)) * hm (ex u 2) ((OO + (b / (a + b)) • (x - OO)).ofLp 2) (0.5 / (a + b))) = …
  rw [mul_comm]; congr 1
  --> ⊢ … * … = Pol D (cv a b u) x
  unfold cv; simp only [Psum]
  --> ⊢ … = ∑ x_1 ∈ range (ex u 0 + 1), ∑ x_2 ∈ range (ex u 1 + 1), ∑ i ∈ range (ex u 2 + 1), Pol D (fun u_1 => if ix x_1 x_2 i = u_1 then Z3 (a + b) * c1 a b (ex u 0) x_1 * c1 a b (ex u 1) x_2 * c1 a b (ex u 2) i else 0) x
  rw [hmb p (ex u 0), hmb p (ex u 1), hmb p (ex u 2), mul_sum _ _ (Z3 _), sum_mul_sum, sum_mul]
  --> ⊢ ∑ i ∈ range (ex u 0 + 1), (∑ j ∈ range (ex u 1 + 1), Z3 (a + b) * (… 0 ^ i * hm (ex u 0 - i) 0 (0.5 / (a + b)) * ↑((ex u 0).choose i)) * (… ^ j * hm (ex u 1 - j) 0 (0.5 / (a + b)) * ↑((ex u 1).choose j))) * ∑ i ∈ range (ex u 2 + 1), … 2 ^ i * hm (ex u 2 - i) 0 (0.5 / (a + b)) * ↑((ex u 2).choose i) = …
  refine scg fun i _ => ?_
  --> i : ℕ;  x✝ : i < ex u 0 + 1
  --> ⊢ … = ∑ x_1 ∈ range (ex u 1 + 1), ∑ i_1 ∈ range (ex u 2 + 1), Pol D (fun u_1 => if ix i x_1 i_1 = u_1 then Z3 (a + b) * c1 a b (ex u 0) i * c1 a b (ex u 1) x_1 * c1 a b (ex u 2) i_1 else 0) x
  rw [sum_mul_sum]; refine scg fun j _ => scg fun k _ => ?_
  --> j : ℕ;  x✝¹ : j < ex u 1 + 1;  k : ℕ;  x✝ : k < ex u 2 + 1
  --> ⊢ … * (… ^ k * hm (ex u 2 - k) 0 (0.5 / (a + b)) * ↑((ex u 2).choose k)) = Pol D (fun u_1 => if ix i j k = u_1 then Z3 (a + b) * c1 a b (ex u 0) i * c1 a b (ex u 1) j * c1 a b (ex u 2) k else 0) x
  rw [Pdl (by omega) h]; simp [OO, vec, c1, mo3, mul_pow]; ring
lemma Pder {D} (h : D+1 ≤ 13) (a C) (d : Fin 3) (c : ℕ → ℝ) : DD (ee d) (fun x => Pol D c x*G a (vec C) x) fun x => Pol (D+1) (fun v => ∑ u ∈ range (nm D), c u*der a (C d) d u v) x*G a (vec C) x := by
  intro x
  --> x : Space  ⊢ HasDerivAt (fun t => … (x + t • ee d)) ((fun x => …) x) 0
  simp only [Psum, Pmul]; simp only [show ∀ x, Pol D c x = ∑ u ∈ range (nm D), c u*mo u x from fun _ => rfl, sum_mul, mul_assoc]
  --> ⊢ HasDerivAt (fun t => ∑ x_1 ∈ range (nm D), c x_1 * (mo x_1 (x + t • ee d) * G a (vec C) (x + t • ee d))) (∑ x_1 ∈ range (nm D), c x_1 * (Pol (D + 1) (der a (C ↑d) (↑d) x_1) x * G a (vec C) x)) 0
  refine .fun_sum fun u k => .const_mul _ ?_
  --> u : ℕ;  k : u ∈ range (nm D)
  --> ⊢ HasDerivAt (fun t => mo u (x + t • ee d) * G a (vec C) (x + t • ee d)) (Pol (D + 1) (der a (C ↑d) (↑d) u) x * G a (vec C) x) 0
  have := dgl (mem_range.1 k) (by omega)
  --> this : ex u 0 + ex u 1 + ex u 2 < D
  have e := ((((DD.co d 0 0 x).fun_pow (ex u 0)).fun_mul ((DD.co d 1 (oc 1) x).fun_pow (ex u 1))).fun_mul ((DD.co d 2 0 x).fun_pow (ex u 2))).fun_mul (DD.ga d a (vec C) x)
  simp only [sub_zero] at e
  refine e.congr_deriv ?_
  have : kr d 0+kr d 1+kr d 2 = 1 := by fin_cases d <;> rfl
  unfold der; simp only [Padd]; rw [Pdl (by omega) h, Pdl (by omega) h, Pdl (by omega) h]
  fin_cases d <;> simp [kr, mo3, vec] <;> ring
lemma IPP {D E} (h : D ≤ 13) (k : E ≤ 13) {W : Space → ℝ} (d : ∀ u, Dec fun x => mo u x*W x) (c e) :
    Dec (fun x => Pol D c x*Pol E e x*W x) ∧ ∫ x, Pol D c x*Pol E e x*W x = ∑ u ∈ range (nm D), c u*∑ v ∈ range (nm E), e v*∫ x, mo (ml u v) x*W x := by
  have q x : Pol D c x*Pol E e x*W x = ∑ u ∈ range (nm D), c u*∑ v ∈ range (nm E), e v*(mo (ml u v) x*W x) := by
    simp only [Pol, sum_mul]; simp only [sum_mul, mul_sum]
    --> ⊢ ∑ x_1 ∈ range (nm D), ∑ i ∈ range (nm E), c x_1 * mo x_1 x * (e i * mo i x) * W x = ∑ x_1 ∈ range (nm D), ∑ i ∈ range (nm E), c x_1 * (e i * (mo (ml x_1 i) x * W x))
    exact scg fun u a => scg fun v b => by rw [(mls a b h k).1]; /-> u : ℕ;  a : u < nm D;  v : ℕ;  b : v < nm E  ⊢ c u * mo u x * (e v * mo v x) * W x = c u * (e v * (mo u x * mo v x * W x)) -/ ring
  simp only [q]; /-> ⊢ (Dec fun x => ∑ x_1 ∈ range (nm D), c x_1 * ∑ x_2 ∈ range (nm E), e x_2 * (mo (ml x_1 x_2) x * W x)) ∧ ∫ (x : Space), ∑ x_1 ∈ range (nm D), c x_1 * ∑ x_2 ∈ range (nm E), e x_2 * (mo (ml x_1 x_2) x * W x) = ∑ x ∈ range (nm D), c x * ∑ x_1 ∈ range (nm E), e x_1 * ∫ (x_2 : Space), mo (ml x x_1) x_2 * W x_2 -/ exact ⟨by dec, by ilin⟩
def Fn (n D) (a : ℕ → ℝ) (c : ℕ → ℕ → ℝ) (x) := ∑ e ∈ range n, Pol D (c e) x*G (a e) OO x
lemma dFn {n D a c} (p : ∀ e < n, 0 < a e) : Dec (Fn n D a c) := .sum fun e h => (Dec.ga (p e (mem_range.1 h))).mul' (tPol ..)
lemma IFF {n D} {a : ℕ → ℝ} {W : Space → ℝ} {m : ℕ → ℕ → ℕ → ℝ} (h : D ≤ 13)
    (d : ∀ i < n, ∀ j < n, ∀ u, Dec (fun x => W x*(mo u x*G (a i+a j) OO x)) ∧ ∫ x, W x*(mo u x*G (a i+a j) OO x) = m i j u) (c e) :
    Dec (fun x => W x*(Fn n D a c x*Fn n D a e x)) ∧ ∫ x, W x*(Fn n D a c x*Fn n D a e x) = ∑ i ∈ range n, ∑ u ∈ range (nm D), c i u*∑ j ∈ range n, ∑ v ∈ range (nm D), e j v*m i j (ml u v) := by
  have q x : W x*(Fn n D a c x*Fn n D a e x) = ∑ i ∈ range n, ∑ j ∈ range n, Pol D (c i) x*Pol D (e j) x*(W x*G (a i+a j) OO x) := by
    rw [Fn, Fn, sum_mul_sum]; simp only [mul_sum, ← GGc]; /-> ⊢ ∑ x_1 ∈ range n, ∑ i ∈ range n, W x * (Pol D (c x_1) x * G (a x_1) OO x * (Pol D (e i) x * G (a i) OO x)) = ∑ x_1 ∈ range n, ∑ x_2 ∈ range n, Pol D (c x_1) x * Pol D (e x_2) x * (W x * (G (a x_1) OO x * G (a x_2) OO x)) -/ exact scg fun _ _ => scg fun _ _ => by ring
  simp only [mul_left_comm (W _), ← mem_range] at d
  --> d : ∀ i ∈ range n, ∀ j ∈ range n, ∀ (u : ℕ), (Dec fun x => mo u x * (W x * G (a i + a j) OO x)) ∧ ∫ (x : Space), mo u x * (W x * G (a i + a j) OO x) = m i j u
  have k i a j b := IPP h h (fun u => (d i a j b u).1) (c i) (e j)
  --> k : ∀ i ∈ range n, ∀ j ∈ range n, (Dec fun x => Pol D (c i) x * Pol D (e j) x * (W x * G (a i + a j) OO x)) ∧ ∫ (x : Space), Pol D (c i) x * Pol D (e j) x * (W x * G (a i + a j) OO x) = ∑ u ∈ range (nm D), c i u * ∑ v ∈ range (nm D), e j v * ∫ (x : Space), mo (ml u v) x * (W x * G (a i + a j) OO x)
  have l i a := Dec.sum fun j b => (k i a j b).1
  --> l : ∀ i ∈ range n, Dec fun x => ∑ i_1 ∈ range n, Pol D (c i) x * Pol D (e i_1) x * (W x * G (a i + a i_1) OO x)
  simp only [q]; refine ⟨.sum l, ?_⟩
  --> ⊢ ∫ (x : Space), ∑ i ∈ range n, ∑ j ∈ range n, Pol D (c i) x * Pol D (e j) x * (W x * G (a i + a j) OO x) = …
  rw [isum l]; refine sum_congr rfl fun i a => ?_
  --> q : ∀ (x : Space), W x * (Fn n D a✝ c x * Fn n D a✝ e x) = ∑ i ∈ range n, ∑ j ∈ range n, Pol D (c i) x * Pol D (e j) x * (W x * G (a✝ i + a✝ j) OO x)
  --> d : ∀ i ∈ range n, ∀ j ∈ range n, ∀ (u : ℕ), (Dec fun x => mo u x * (W x * G (a✝ i + a✝ j) OO x)) ∧ ∫ (x : Space), mo u x * (W x * G (a✝ i + a✝ j) OO x) = m i j u
  --> k : ∀ i ∈ range n, ∀ j ∈ range n, (Dec fun x => Pol D (c i) x * Pol D (e j) x * (W x * G (a✝ i + a✝ j) OO x)) ∧ ∫ (x : Space), Pol D (c i) x * Pol D (e j) x * (W x * G (a✝ i + a✝ j) OO x) = ∑ u ∈ range (nm D), c i u * ∑ v ∈ range (nm D), e j v * ∫ (x : Space), mo (ml u v) x * (W x * G (a✝ i + a✝ j) OO x)
  --> l : ∀ i ∈ range n, Dec fun x => ∑ i_1 ∈ range n, Pol D (c i) x * Pol D (e i_1) x * (W x * G (a✝ i + a✝ i_1) OO x)
  --> i : ℕ;  a : i ∈ range n
  --> ⊢ ∫ (x : Space), ∑ i_1 ∈ range n, Pol D (c i) x * Pol D (e i_1) x * (W x * G (a✝ i + a✝ i_1) OO x) ∂volume = …
  rw [isum fun j b => (k i a j b).1]; simp only [mul_sum (range n)]; rw [sum_comm]
  --> ⊢ ∑ i_1 ∈ range n, ∫ (x : Space), … ∂volume = ∑ y ∈ range n, ∑ x ∈ range (nm D), c i x * ∑ v ∈ range (nm D), e y v * m i y (ml x v)
  exact sum_congr rfl fun j b => by simp only [(k i a j b).2, (d i a j b _).2]
end
section
open Numerics
macro "swp " a:term:max b:term:max : tactic => `(tactic| simp only [Finset.sum_comm (s := range $a) (t := range $b)])
lemma s2 (f : ℕ → ℝ) : ∑ i ∈ range 2, f i = f 0+f 1 := by simp [sum_range_succ]
lemma s3 (f : ℕ → ℝ) : ∑ i ∈ range 3, f i = f 0+f 1+f 2 := by simp [sum_range_succ]
def RS (w : ℕ) (F : ℝ → ℝ → ℝ) := F (-rz w) 0+if w < 2 then ∑ k ∈ range nsh, (∑ j ∈ range (nh k), (if min (hz k j) 1 = w then F (hc k j*Z3 (hA k j+2*al k)) (red (hA k j) (2*al k)) else 0)+
  if w = 0 then (if k < nmk then ∑ j ∈ range nmc, F (-Ck k/2*(mc j*Z3 (mb j*ms k+(2*al k+2*al k)))) (red (mb j*ms k) (2*al k+2*al k)) else F (-ck k/4) 0) else 0)+∑ j ∈ range (nS+nX), (if min (vn j) 1 = w then F (-vc j) (va j) else 0)
  else if w < 4 then ∑ j ∈ range nS, (if min (vn j) 1 = w-2 then F (vc j) (va j) else 0)+∑ j ∈ range nC, (if min (cn j) 1 = w-2 then F (-Numerics.cc j) (ca j) else 0)
  else if w = 4 then ∑ k ∈ range nsh, F (-ck k) (al k) else ∑ j ∈ range nmc, F (mc j) (mb j)
def RV (w t) := RS w fun c a => c*Real.exp (-a*t)
lemma rsme (w t h n) : rsm w t h n = RS w (tf t h n) := rfl
lemma RSind (w) (P : ((ℝ → ℝ → ℝ) → ℝ) → Prop) (z : P fun _ => 0) (o : ∀ c a, 0 ≤ a → P fun F => F c a) (a : ∀ A B, P A → P B → P fun F => A F+B F) : P (RS w) := by
  have s n (A : ℕ → _) (h : ∀ i, P (A i)) : P fun F => ∑ i ∈ range n, A i F := by
    rw [← Finset.sum_fn]; /-> ⊢ P (∑ c ∈ range n, A c) -/ exact Finset.sum_induction _ P a z fun i _ => h i
  have i (p) [Decidable p] (A B) (h : P A) (k : P B) : P fun F => if p then A F else B F := by split_ifs <;> assumption
  unfold RS
  repeat' first | ap z | ap o | ap a | ap i | (ap s; intro _)
  --> ⊢ 0 ≤ 0
  all_goals (try simp only [red, hA, al, mb, ms, va, ca]); positivity
def TL (A : (ℝ → ℝ → ℝ) → ℝ) (t h s : ℝ) := ∑ n ∈ range 6, A (tf t h n)*s^n-A (tf t h 6)
lemma tay (w) {t h s : ℝ} (t0 : 0 ≤ t) (s0 : 0 ≤ s) (sh : s ≤ h) : TL (RS w) t h s ≤ RV w (t+s) := by
  refine RSind w (fun A => TL A t h s ≤ A fun c a => c*Real.exp (-a*(t+s))) (by simp [TL]) (fun c a a0 => ?_) fun A B a b => by
    --> A B : (ℝ → ℝ → ℝ) → ℝ;  a : TL A t h s ≤ A fun c a => c * Real.exp (-a * (t + s))
    --> b : TL B t h s ≤ B fun c a => c * Real.exp (-a * (t + s))
    --> ⊢ TL (fun F => A F + B F) t h s ≤ (fun F => A F + B F) fun c a => c * Real.exp (-a * (t + s))
    simp only [TL, add_mul, sum_add_distrib] at *; /-> a : ∑ n ∈ range 6, A (tf t h n) * s ^ n - A (tf t h 6) ≤ A fun c a => c * Real.exp (-a * (t + s));  b : ∑ n ∈ range 6, B (tf t h n) * s ^ n - B (tf t h 6) ≤ B fun c a => c * Real.exp (-a * (t + s))  ⊢ ∑ x ∈ range 6, A (tf t h x) * s ^ x + ∑ x ∈ range 6, B (tf t h x) * s ^ x - (A (tf t h 6) + B (tf t h 6)) ≤ (A …) + B fun c a => c * Real.exp (-a * (t + s)) -/ linarith
  --> c a : ℝ;  a0 : 0 ≤ a
  --> ⊢ TL (fun F => F c a) t h s ≤ (fun F => F c a) fun c a => c * Real.exp (-a * (t + s))
  by_cases k : a*h < 1
  --> k : a * h < 1
  · have l : |-a*s| ≤ a*h := by rw [neg_mul, abs_neg, abs_of_nonneg (by positivity)]; /-> ⊢ a * s ≤ a * h -/ gcongr
    have := Real.exp_bound (l.trans k.le) (n := 6) (by simp)
    --> this : |Real.exp (-a * s) - ∑ m ∈ range 6, (-a * s) ^ m / ↑m.factorial| ≤ |-a * s| ^ 6 * (↑(Nat.succ 6) / (↑(Nat.factorial 6) * ↑6))
    grw [l, (by norm_num [Nat.factorial] : ((Nat.succ 6:ℕ):ℝ)/((Nat.factorial 6:ℕ)*(6:ℕ)) ≤ 1/600)] at this
    --> this : |Real.exp (-a * s) - ∑ m ∈ range 6, (-a * s) ^ m / ↑m.factorial| ≤ (a * h) ^ 6 * (1 / 600)
    have := (abs_le.1 ((abs_mul (c*Real.exp (-a*t)) _).trans_le (mul_le_mul_of_nonneg_left this (abs_nonneg _)))).1
    --> this : -(|c * Real.exp (-a * t)| * ((a * h) ^ 6 * (1 / 600))) ≤ c * Real.exp (-a * t) * (Real.exp (-a * s) - …)
    simp [TL, tf, k, sum_range_succ, Nat.factorial, mul_add _ t s, Real.exp_add] at this ⊢; linarith
  --> k : ¬a * h < 1
  · simp [TL, tf, k, sum_range_succ]
    --> ⊢ -(|c| * Real.exp (-min (a * t) 300)) ≤ c * Real.exp (-(a * (t + s)))
    grw [min_le_left (a*t) 300 |>.trans (by nlinarith : a*t ≤ a*(t+s))]
    --> ⊢ -(|c| * Real.exp (-(a * (t + s)))) ≤ c * Real.exp (-(a * (t + s)))
    rw [← neg_mul]; gcongr; /-> ⊢ -|c| ≤ c -/ exact neg_abs_le c
def ph (w : ℕ) (t : ℝ) := if w < 2 ∨ w = 4 then rE w/t-rZ w/√t else if w = 5 then -(1/(1+t^pp)) else 0
lemma rE0 (w) : 0 ≤ rE w := by unfold rE; /-> ⊢ 0 ≤ if w < 2 then |par w| else 0 -/ positivity
lemma phl {w} {t h s : ℝ} (t0 : 0 ≤ t) (t1 : ¬(w < 2 ∨ w = 4) ∨ 0 < t) (s0 : 0 ≤ s) (sh : s ≤ h) : l0 w t h+l1 w t*s ≤ ph w (t+s) := by
  unfold l0 l1 ph; split_ifs with k
  --> k : w < 2 ∨ w = 4
  --> ⊢ rE w / t - rZ w / √t - |rZ w| * (h ^ 2 / (2 * √t ^ 5)) + (rZ w / (2 * √t ^ 3) - rE w / t ^ 2) * s ≤ rE w / (t + s) - rZ w / √(t + s)
  · have p := t1.neg_resolve_left k
    --> p : 0 < t
    have e : 1/t-s/t^2 ≤ 1/(t+s) := by field_simp; /-> ⊢ (t - s) * (t + s) ≤ t ^ 2 -/ nlinarith [sq_nonneg s]
    have : |1/√(t+s)-1/√t+s/(2*√t^3)| ≤ h^2/(2*√t^5) := by
      refine le_trans ?_ (by gcongr : s^2/(2*√t^5) ≤ _)
      --> ⊢ |1 / √(t + s) - 1 / √t + s / (2 * √t ^ 3)| ≤ s ^ 2 / (2 * √t ^ 5)
      obtain ⟨d,d0,hd⟩ := exists_nonneg_add_of_le (Real.sqrt_le_sqrt (by linarith : t ≤ t+s))
      --> d : ℝ;  d0 : 0 ≤ d;  hd : √t + d = √(t + s)
      have : s = 2*√t*d+d^2 := by have := Real.sq_sqrt (add_nonneg t0 s0); rw [← hd] at this; /-> this : (√t + d) ^ 2 = t + s -/ linarith [Real.sq_sqrt t0]
      have q := Real.sqrt_pos.2 p
      --> q : 0 < √t
      rw [← hd, this]; generalize √t = a at q
      --> a : ℝ;  q : 0 < a
      --> ⊢ |1 / (a + d) - 1 / a + (2 * a * d + d ^ 2) / (2 * a ^ 3)| ≤ (2 * a * d + d ^ 2) ^ 2 / (2 * a ^ 5)
      rw [(by field_simp; ring : 1/(a+d)-1/a+(2*a*d+d^2)/(2*a^3) = d^2*(3*a+d)/(2*a^3*(a+d))), abs_of_nonneg (by positivity), div_le_div_iff₀ (by positivity) (by positivity), ← sub_nonneg]
      --> ⊢ 0 ≤ (2 * a * d + d ^ 2) ^ 2 * (2 * a ^ 3 * (a + d)) - d ^ 2 * (3 * a + d) * (2 * a ^ 5)
      ring_nf; /-> ⊢ 0 ≤ a ^ 3 * d ^ 5 * 2 + a ^ 4 * d ^ 4 * 10 + a ^ 5 * d ^ 3 * 14 + a ^ 6 * d ^ 2 * 2 -/ positivity
    have := (abs_le.1 ((abs_mul (rZ w) _).trans_le (mul_le_mul_of_nonneg_left this (abs_nonneg _)))).2
    --> this : rZ w * (1 / √(t + s) - 1 / √t + s / (2 * √t ^ 3)) ≤ |rZ w| * (h ^ 2 / (2 * √t ^ 5))
    linear_combination this+mul_le_mul_of_nonneg_left e (rE0 w)
  --> k : ¬(w < 2 ∨ w = 4);  h✝ : w = 5  ⊢ -(1 / (1 + t ^ pp)) + 0 * s ≤ -(1 / (1 + (t + s) ^ pp))
  · simp; gcongr; /-> ⊢ t ≤ t + s -/ linarith
  --> k : ¬(w < 2 ∨ w = 4);  h✝ : ¬w = 5  ⊢ 0 + 0 * s ≤ 0
  · simp
lemma exi {f : ℕ → ℝ} {t} (a : f 0 ≤ t) (n) (b : t < f n) : ∃ i < n, f i ≤ t ∧ t < f (i+1) := by
  induction n with
  | zero => linarith
  | succ n i =>
    by_cases! h : t < f n
    · obtain ⟨j,k,l⟩ := i h; exact ⟨j, by omega, l⟩
    · exact ⟨n, by simp, h, b⟩
variable [HF]
lemma rad {w t} (hw : w < 6) (t0 : 0 ≤ t) (t1 : w < 2 ∨ w = 4 → 0 < t) : 0 ≤ RV w t+ph w t := by
  by_cases! lo : t < tg w 0
  --> lo : t < tg w 0
  · have f := fRlo w hw
    --> f : if w < 2 ∨ w = 4 then 0 < tg w 0 ∧ rsm w 0 0 7 < (rE w / √(tg w 0) - rZ w) / √(tg w 0) else tg w 0 = 0
    by_cases k : w < 2 ∨ w = 4; swap
    --> k : ¬(w < 2 ∨ w = 4)
    · rw [if_neg k] at f; /-> f : tg w 0 = 0 -/ linarith
    --> k : w < 2 ∨ w = 4
    rw [if_pos k, rsme] at f; obtain ⟨p,f⟩ := f
    --> p : 0 < tg w 0;  f : RS w (tf 0 0 7) < (rE w / √(tg w 0) - rZ w) / √(tg w 0)
    have : |RV w t| ≤ RS w (tf 0 0 7) := RSind w (fun A => |A fun c a => c*Real.exp (-a*t)| ≤ A (tf 0 0 7)) (by simp)
      (fun c a h => by simp [tf]; exact mul_le_of_le_one_right (abs_nonneg _) (by simp; positivity)) fun A B a b => (abs_add_le _ _).trans (add_le_add a b)
    have q := (div_pos_iff_of_pos_right (Real.sqrt_pos.2 p)).1 (((abs_nonneg _).trans this).trans_lt f)
    --> q : 0 < rE w / √(tg w 0) - rZ w
    have := abs_le.1 this; have _ := t1 k; have _ := rE0 w
    --> this : -RS w (tf 0 0 7) ≤ RV w t ∧ RV w t ≤ RS w (tf 0 0 7);  x✝¹ : 0 < t;  x✝ : 0 ≤ rE w
    have l : rE w/√(tg w 0)-rZ w ≤ rE w/√t-rZ w := by gcongr
    have m := div_le_div₀ (q.le.trans l) l (by positivity) (Real.sqrt_le_sqrt lo.le)
    --> m : (rE w / √(tg w 0) - rZ w) / √(tg w 0) ≤ (rE w / √t - rZ w) / √t
    rw [sub_div _ _ √t, div_div, Real.mul_self_sqrt t0] at m
    --> m : (rE w / √(tg w 0) - rZ w) / √(tg w 0) ≤ rE w / t - rZ w / √t
    rw [ph, if_pos k]; /-> ⊢ 0 ≤ RV w t + (rE w / t - rZ w / √t) -/ linarith [this.1]
  --> lo : tg w 0 ≤ t
  by_cases! hi : t < tg w (ntg w)
  --> hi : t < tg w (ntg w)
  · obtain ⟨i,k,a,b⟩ := exi lo _ hi
    --> i : ℕ;  k : i < ntg w;  a : tg w i ≤ t;  b : t < tg w (i + 1)
    obtain ⟨p,q,r⟩ := fRmid w hw i k
    --> p : 0 ≤ tg w i;  q : ¬(w < 2 ∨ w = 4) ∨ 0 < tg w i;  r : 0 < rlow w (tg w i) (tg w (i + 1) - tg w i)
    obtain ⟨s,s0,rfl⟩ := exists_nonneg_add_of_le a
    --> s : ℝ;  s0 : 0 ≤ s;  t0 : 0 ≤ tg w i + s;  t1 : w < 2 ∨ w = 4 → 0 < tg w i + s
    --> lo : tg w 0 ≤ tg w i + s;  hi : tg w i + s < tg w (ntg w);  a : tg w i ≤ tg w i + s
    --> b : tg w i + s < tg w (i + 1)  ⊢ 0 ≤ RV w (tg w i + s) + ph w (tg w i + s)
    have sh : s ≤ tg w (i+1)-tg w i := by linarith
    generalize tg w (i+1)-tg w i = h at *; generalize tg w i = t at *
    --> h : ℝ;  sh : s ≤ h;  p : 0 ≤ t;  q : ¬(w < 2 ∨ w = 4) ∨ 0 < t;  t0 : 0 ≤ t + s
    --> t1 : w < 2 ∨ w = 4 → 0 < t + s;  lo : tg w 0 ≤ t + s;  hi : t + s < tg w (ntg w);  a : t ≤ t + s
    --> b : t + s < tg w (i + 1);  r : 0 < rlow w t h  ⊢ 0 ≤ RV w (t + s) + ph w (t + s)
    have u := tay w p s0 sh; have v := phl p q s0 sh
    --> u : TL (RS w) t h s ≤ RV w (t + s);  v : l0 w t h + l1 w t * s ≤ ph w (t + s)
    have m (c : ℝ) (n : ℕ) : -(c*s^n) ≤ |c| *h^n := by rw [← neg_mul]; gcongr; /-> ⊢ -c ≤ |c| -/ exact neg_le_abs c
    have n n := m (RS w (tf t h n)) n
    --> n : ∀ (n : ℕ), -(RS w (tf t h n) * s ^ n) ≤ |RS w (tf t h n)| * h ^ n
    simp only [rlow, TL, rsme, sum_range_succ, sum_range_zero, Nat.reduceAdd] at r u
    --> r : 0 < l0 w t h + RS w (tf t h 0) - |l1 w t + RS w (tf t h 1)| * h - (0 + |RS w (tf t h 2)| * h ^ 2 + |RS w (tf t h 3)| * h ^ 3 + |RS w (tf t h 4)| * h ^ 4 + |RS w (tf t h 5)| * h ^ 5) - RS w (tf t h 6)
    --> u : 0 + RS w (tf t h 0) * s ^ 0 + RS w (tf t h 1) * s ^ 1 + RS w (tf t h 2) * s ^ 2 + RS w (tf t h 3) * s ^ 3 + RS w (tf t h 4) * s ^ 4 + RS w (tf t h 5) * s ^ 5 - RS w (tf t h 6) ≤ RV w (t + s)
    linarith [n 2, n 3, n 4, n 5, m (l1 w t+RS w (tf t h 1)) 1]
  --> hi : tg w (ntg w) ≤ t
  obtain ⟨p,f⟩ := fRhi.2 w hw
  --> p : 0 < tg w (ntg w);  f : 0 < rend w (tg w (ntg w))
  generalize tg w (ntg w) = T at *
  --> T : ℝ;  hi : T ≤ t;  p : 0 < T;  f : 0 < rend w T
  have q := p.trans_le hi
  --> q : 0 < t
  have m {T} (p : 0 < T) (hi : T ≤ t) : RS w (tf T 0 8) ≤ RV w t := by
    refine RSind w (fun A => A (tf T 0 8) ≤ A fun c a => c*Real.exp (-a*t)) le_rfl (fun c a h => ?_) fun A B => add_le_add
    --> c a : ℝ;  h : 0 ≤ a
    --> ⊢ (fun F => F c a) (tf T 0 8) ≤ (fun F => F c a) fun c a => c * Real.exp (-a * t)
    obtain rfl | h := h.eq_or_lt
    --> h : 0 ≤ 0  ⊢ (fun F => F c 0) (tf T 0 8) ≤ (fun F => F c 0) fun c a => c * Real.exp (-a * t)
    · simp [tf]
    --> h : 0 < a
    simp [tf, h.ne']; rw [Real.exp_neg, ← div_eq_mul_inv, neg_div, neg_le, ← neg_div]
    --> ⊢ -c / Real.exp (a * t) ≤ |c| / (a * T)
    gcongr; exact neg_le_abs c; /-> ⊢ a * T ≤ Real.exp (a * t) -/ nlinarith [Real.add_one_le_exp (a*t)]
  have e := div_nonneg (rE0 w) t0
  --> e : 0 ≤ rE w / t
  have := m p hi
  --> this : RS w (tf T 0 8) ≤ RV w t
  rw [rend, rsme] at f; unfold ph; split_ifs at f ⊢ with k
  --> k : w < 2 ∨ w = 4;  f : 0 < RS w (tf T 0 8) + -rZ w / √T  ⊢ 0 ≤ RV w t + (rE w / t - rZ w / √t)
  · obtain k | rfl := k
    --> k : w < 2
    · have : rZ w/√t ≤ rZ w/√T := by gcongr; /-> ⊢ 0 ≤ rZ w -/ interval_cases w <;> simp [rZ]
      rw [neg_div] at f; /-> f : 0 < RS w (tf T 0 8) + -(rZ w / √T) -/ linarith
    --> hw : 4 < 6;  t1 : 4 < 2 ∨ 4 = 4 → 0 < t;  lo : tg 4 0 ≤ t
    --> m : ∀ {T : ℝ}, 0 < T → T ≤ t → RS 4 (tf T 0 8) ≤ RV 4 t;  e : 0 ≤ rE 4 / t
    --> this : RS 4 (tf T 0 8) ≤ RV 4 t;  f : 0 < RS 4 (tf T 0 8) + -rZ 4 / √T
    --> ⊢ 0 ≤ RV 4 t + (rE 4 / t - rZ 4 / √t)
    have z t : RS 4 (tf t 0 8) = (∑ k ∈ range nsh, -|ck k|/al k)/t := by simp [RS, tf, fRhi.1, al, sum_div, div_div]
    have := m q le_rfl
    --> this : RS 4 (tf t 0 8) ≤ RV 4 t
    rw [z] at this f; generalize ∑ k ∈ range nsh, -|ck k|/al k = S at *
    --> S : ℝ;  f : 0 < S / T + -rZ 4 / √T;  z : ∀ (t : ℝ), RS 4 (tf t 0 8) = S / t;  this : S / t ≤ RV 4 t
    simp only [show rZ 4 = -1 from rfl, neg_neg, neg_div, ← Real.sqrt_div_self'] at f ⊢
    --> f : 0 < S / T + √T / T  ⊢ 0 ≤ RV 4 t + (rE 4 / t - -(√t / t))
    rw [← add_div, div_pos_iff_of_pos_right p] at f
    --> f : 0 < S + √T
    have l := div_nonneg (a := S+√t) (by linarith [Real.sqrt_le_sqrt hi]) t0
    --> l : 0 ≤ (S + √t) / t
    rw [add_div] at l; /-> l : 0 ≤ S / t + √t / t -/ linarith
  --> k : ¬(w < 2 ∨ w = 4);  h✝ : w = 5;  f : 0 < RS w (tf T 0 8) + -(1 / (1 + T ^ pp))
  --> ⊢ 0 ≤ RV w t + -(1 / (1 + t ^ pp))
  · have : 1/(1+t^pp) ≤ 1/(1+T^pp) := by gcongr
    linarith
  --> k : ¬(w < 2 ∨ w = 4);  h✝ : ¬w = 5;  f : 0 < RS w (tf T 0 8) + 0  ⊢ 0 ≤ RV w t + 0
  · linarith
lemma rad0 {w} {x y : Space} (k : w < 2 ∨ w = 4) (h : x ≠ y) : rZ w/‖x-y‖ ≤ RV w (‖x-y‖^2)+rE w/‖x-y‖^2 := by
  have := sub_ne_zero.2 h
  --> this : x - y ≠ 0
  have := rad (w := w) (sq_nonneg ‖x-y‖) (hw := by omega) fun _ => by positivity
  --> this : 0 ≤ RV w (‖x - y‖ ^ 2) + ph w (‖x - y‖ ^ 2)
  rw [ph, if_pos k, Real.sqrt_sq (norm_nonneg _)] at this; /-> this : 0 ≤ RV w (‖x - y‖ ^ 2) + (rE w / ‖x - y‖ ^ 2 - rZ w / ‖x - y‖) -/ linarith
lemma rad4 {x y : Space} (h : x ≠ y) : ∑ k ∈ range nsh, ck k*G (al k) y x ≤ 1/‖x-y‖ := by
  simpa [rZ, rE, RV, RS, fRhi.1, G, neg_div] using rad0 (.inr rfl) h
lemma rad5 {t : ℝ} (h : 0 ≤ t) : (1+t^pp)⁻¹ ≤ ∑ j ∈ range nmc, mc j*Real.exp (-mb j*t)-rz 5 := by
  have := rad (w := 5) (by simp) h (by simp)
  --> this : 0 ≤ RV 5 t + ph 5 t
  simp [RV, RS, ph] at this ⊢; /-> this : rz 5 + (1 + t ^ pp)⁻¹ ≤ ∑ x ∈ range nmc, mc x * Real.exp (-(mb x * t))  ⊢ (1 + t ^ pp)⁻¹ ≤ ∑ x ∈ range nmc, mc x * Real.exp (-(mb x * t)) - rz 5 -/ linarith
def F3 (g w x) := z3 w+∑ t ∈ range (2*n3 w), c3 g w (t/2)*G (a3 g (t/2)) (vec (p3 g t)) x
lemma sap (g s) : 0 < sa g s := by unfold sa fe; /-> ⊢ 0 < if s < nfe then Real.exp (lfe s) else Real.exp (lsa g s) -/ positivity
lemma a3p (g j) : 0 < a3 g j := by unfold a3 ka sa fe ca; /-> ⊢ 0 < if j < nK then if rs (r0 (iK j)) < nfe then Real.exp (lfe (rs (r0 (iK j)))) else Real.exp (lsa g (rs (r0 (iK j)))) else Real.exp (lca (j - nK)) -/ positivity
lemma cell1 {a c h : ℝ} (X s : ℕ → ℝ) (a0 : 0 < a) (hs : ∀ d, |s d| ≤ h) :
    let L := a*(2*h*(|X 0|+|X 1|+|X 2|)); let E := if L < 1 then c*Real.exp (-a*(X 0*X 0+X 1*X 1+X 2*X 2)) else 0
    (if 0 ≤ c then E-E*a*(3*h*h) else if L < 1 then E*(1+L*L*(0.5+0.23*L)) else c*Real.exp (-min 40 (a*∑ d ∈ range 3, max (|X d|-h) 0^2)))-∑ d ∈ range 3, 2*s d*(E*a*X d) ≤ c*Real.exp (-a*∑ d ∈ range 3, (X d+s d)^2) := by
  intro L E
  --> L E : ℝ
  --> ⊢ (if 0 ≤ c then E - E * a * (3 * h * h) else if L < 1 then E * (1 + L * L * (0.5 + 0.23 * L)) else c * Real.exp (-min 40 (a * ∑ d ∈ range 3, max (|X d| - h) 0 ^ 2))) - ∑ d ∈ range 3, 2 * s d * (E * a * X d) ≤ c * Real.exp (-a * ∑ d ∈ range 3, (X d + s d) ^ 2)
  set l := -(2*a*∑ d ∈ range 3, s d*X d) with hl
  have hL : |l| ≤ L := by
    rw [hl, abs_neg, abs_mul, abs_of_pos (by positivity)]; grw [abs_sum_le_sum_abs]
    --> ⊢ 2 * a * ∑ i ∈ range 3, |s i * X i| ≤ L
    simp only [s3, abs_mul, L]; grw [hs 0, hs 1, hs 2]; /-> ⊢ 2 * a * (h * |X 0| + h * |X 1| + h * |X 2|) ≤ a * (2 * h * (|X 0| + |X 1| + |X 2|)) -/ linarith
  have e : Real.exp (-a*∑ d ∈ range 3, (X d+s d)^2) = Real.exp (-a*(X 0*X 0+X 1*X 1+X 2*X 2))*Real.exp (l-a*∑ d ∈ range 3, s d^2) := by
    rw [← Real.exp_add]; congr 1; simp only [hl, s3]; /-> ⊢ -a * ((X 0 + s 0) ^ 2 + (X 1 + s 1) ^ 2 + (X 2 + s 2) ^ 2) = -a * (X 0 * X 0 + X 1 * X 1 + X 2 * X 2) + (-(2 * a * (s 0 * X 0 + s 1 * X 1 + s 2 * X 2)) - a * (s 0 ^ 2 + s 1 ^ 2 + s 2 ^ 2)) -/ ring
  rw [(by simp only [hl, s3]; ring : ∑ d ∈ range 3, 2*s d*(E*a*X d) = -(E*l))]
  --> ⊢ … - -(E * l) ≤ …
  have p := Real.exp_nonneg (-a*(X 0*X 0+X 1*X 1+X 2*X 2))
  --> p : 0 ≤ Real.exp (-a * (X 0 * X 0 + X 1 * X 1 + X 2 * X 2))
  simp only [E]; split_ifs with c0 k k
  --> c0 : 0 ≤ c;  k : L < 1
  --> ⊢ c * Real.exp (-a * (X 0 * X 0 + X 1 * X 1 + X 2 * X 2)) - c * Real.exp (-a * (X 0 * X 0 + X 1 * X 1 + X 2 * X 2)) * a * (3 * h * h) - -(c * Real.exp (-a * (X 0 * X 0 + X 1 * X 1 + X 2 * X 2)) * l) ≤ …
  · have : ∑ d ∈ range 3, s d^2 ≤ 3*h*h := (sle fun d _ => sq_le_sq.2 ((hs d).trans (le_abs_self _))).trans_eq (by simp; /-> ⊢ 3 * h ^ 2 = 3 * h * h -/ ring)
    have : 1-a*(3*h*h)+l ≤ Real.exp (l-a*∑ d ∈ range 3, s d^2) := by grw [← Real.add_one_le_exp, this]; /-> ⊢ 1 - a * (3 * h * h) + l ≤ l - a * (3 * h * h) + 1 -/ linarith
    rw [e]; /-> ⊢ … ≤ c * (Real.exp (-a * (X 0 * X 0 + X 1 * X 1 + X 2 * X 2)) * Real.exp (l - a * ∑ d ∈ range 3, s d ^ 2)) -/ linarith [mul_le_mul_of_nonneg_left this (mul_nonneg c0 p)]
  --> c0 : 0 ≤ c;  k : ¬L < 1
  --> ⊢ 0 - 0 * a * (3 * h * h) - -(0 * l) ≤ c * Real.exp (-a * ∑ d ∈ range 3, (X d + s d) ^ 2)
  · simp; /-> ⊢ 0 ≤ c * Real.exp (-(a * ∑ d ∈ range 3, (X d + s d) ^ 2)) -/ positivity
  --> c0 : ¬0 ≤ c;  k : L < 1
  --> ⊢ c * Real.exp (-a * (X 0 * X 0 + X 1 * X 1 + X 2 * X 2)) * (1 + L * L * (0.5 + 0.23 * L)) - -(c * Real.exp (-a * (X 0 * X 0 + X 1 * X 1 + X 2 * X 2)) * l) ≤ …
  · have : Real.exp (l-a*∑ d ∈ range 3, s d^2) ≤ 1+l+L*L*(0.5+0.23*L) := by
      grw [sub_le_self l (by positivity)]
      --> ⊢ Real.exp l ≤ 1 + l + L * L * (0.5 + 0.23 * L)
      have := (abs_le.1 (Real.exp_bound (hL.trans k.le) (n := 3) (by simp))).2
      --> this : Real.exp l - ∑ m ∈ range 3, l ^ m / ↑m.factorial ≤ |l| ^ 3 * (↑(Nat.succ 3) / (↑(Nat.factorial 3) * ↑3))
      norm_num [s3, Nat.factorial] at this
      --> this : Real.exp l ≤ |l| ^ 3 * (2 / 9) + (1 + l + l ^ 2 / 2)
      have q n := pow_le_pow_left₀ (abs_nonneg _) hL n
      --> q : ∀ (n : ℕ), |l| ^ n ≤ L ^ n
      linarith [q 2, q 3, sq_abs l, pow_nonneg (abs_nonneg l) 3]
    rw [e]; linarith [mul_le_mul_of_nonneg_left this (mul_nonneg (by linarith : 0 ≤ -c) p)]
  --> c0 : ¬0 ≤ c;  k : ¬L < 1  ⊢ … - -(0 * l) ≤ …
  · simp only [zero_mul, neg_zero, sub_zero, neg_mul]
    --> ⊢ … ≤ c * Real.exp (-(a * ∑ d ∈ range 3, (X d + s d) ^ 2))
    refine mul_le_mul_of_nonpos_left ?_ (by linarith)
    --> ⊢ … ≤ Real.exp (-min 40 (a * ∑ d ∈ range 3, max (|X d| - h) 0 ^ 2))
    grw [min_le_right]; gcongr Real.exp (-(a*∑ d ∈ _, ?_)) with d
    --> d : ℕ;  a✝ : d ∈ range 3  ⊢ max (|X d| - h) 0 ^ 2 ≤ (X d + s d) ^ 2
    rw [← sq_abs (_+_)]; gcongr
    --> ⊢ max (|X d| - h) 0 ≤ |X d + s d|
    exact max_le (by linarith [hs d, abs_sub_abs_le_abs_add (X d) (s d)]) (abs_nonneg _)
lemma cell2 {g w x y z h} {q : Space} (a : |q 0-x| ≤ h) (b : |q 1-y| ≤ h) (c : |q 2-z| ≤ h) : cell g w x y z h ≤ F3 g w q := by
  let s (d : ℕ) := if d = 0 then q 0-x else if d = 1 then q 1-y else q 2-z
  have hs d : |s d| ≤ h := by unfold s; /-> ⊢ |if d = 0 then q.ofLp 0 - x else if d = 1 then q.ofLp 1 - y else q.ofLp 2 - z| ≤ h -/ split_ifs <;> assumption
  have := sle (n := 2*n3 w) fun t _ => cell1 (c := c3 g w (t/2)) (fun d => (if d = 0 then x else if d = 1 then y else z)-p3 g t d) s (a3p g (t/2)) hs
  unfold cell F3; extract_lets H k X L E F
  --> H k : ℝ;  X : ℕ → ℕ → ℝ;  L E F : ℕ → ℝ
  --> ⊢ (z3 w + ∑ t ∈ range (2 * n3 w), if 0 ≤ c3 g w (t / 2) then E t - F t * H else if L t < 1 then E t * (1 + L t * L t * (0.5 + 0.23 * L t)) else c3 g w (t / 2) * Real.exp (-min 40 (a3 g (t / 2) * ∑ d ∈ range 3, max (|X t d| - h) 0 ^ 2))) - k * ∑ d ∈ range 3, |∑ t ∈ range (2 * n3 w), F t * X t d| ≤ z3 w + ∑ t ∈ range (2 * n3 w), c3 g w (t / 2) * G (a3 g (t / 2)) (vec (p3 g t)) q
  rw [add_sub_assoc, add_le_add_iff_left]
  --> ⊢ (∑ t ∈ range (2 * n3 w), …) - … ≤ …
  refine le_trans ?_ (this.trans_eq (scg fun t _ => ?_))
  · rw [sum_sub_distrib]; apply sub_le_sub_left
    rw [sum_comm, mul_sum]; refine sle fun d _ => ?_
    --> d : ℕ;  x✝ : d < 3  ⊢ (long)
    rw [← mul_sum]; refine (le_abs_self _).trans ?_
    rw [abs_mul, abs_mul, abs_two]; grw [hs d]
  --> t : ℕ;  x✝ : t < 2 * n3 w
  --> ⊢ c3 g w (t / 2) * Real.exp (-a3 g (t / 2) * ∑ d ∈ range 3, ((if d = 0 then x else if d = 1 then y else z) - p3 g t d + s d) ^ 2) = …
  · simp only [G, nsq, s3]; simp [s, vec]
lemma cube1 {g w} {q : Space} (n) : ∀ x y z h, cube n g w x y z h ≠ 0 → |q 0-(x+h)| ≤ h → |q 1-(y+h)| ≤ h → |q 2-(z+h)| ≤ h → 0 ≤ F3 g w q := by
  have s {q x h : ℝ} (k : |q-(x+h)| ≤ h) : ∃ i ∈ range 2, |q-(x+(i:ℕ)*h+h/2)| ≤ h/2 := by
    simp only [abs_le] at *
    --> k : -h ≤ q - (x + h) ∧ q - (x + h) ≤ h
    --> ⊢ ∃ i ∈ range 2, -(h / 2) ≤ q - (x + ↑i * h + h / 2) ∧ q - (x + ↑i * h + h / 2) ≤ h / 2
    by_cases! l : q ≤ x+h
    --> l : q ≤ x + h
    · refine ⟨0, by simp, ?_, ?_⟩ <;> push_cast <;> linarith [k.1, k.2]
    --> l : x + h < q
    · refine ⟨1, by simp, ?_, ?_⟩ <;> push_cast <;> linarith [k.1, k.2]
  induction n with
  --> ⊢ ∀ (x y z h : ℝ), cube 0 g w x y z h ≠ 0 → …
  | zero => intro x y z h k; rw [cube] at k; /-> x y z h : ℝ;  k : (if 0 = 0 then 0 else if 0 < cell g w (x + h) (y + h) (z + h) h then 1 else ∏ i ∈ range 2, ∏ j ∈ range 2, ∏ k ∈ range 2, cube (0 - 1) g w (x + ↑i * h) (y + ↑j * h) (z + ↑k * h) (h / 2)) ≠ 0 -/ simp at k
  | succ n ih =>
    --> ih : ∀ (x y z h : ℝ), cube n g w x y z h ≠ 0 → |q.ofLp 0 - (x + h)| ≤ h → |q.ofLp 1 - (y + h)| ≤ h → |q.ofLp 2 - (z + h)| ≤ h → 0 ≤ F3 g w q
    --> ⊢ ∀ (x y z h : ℝ), cube (n + 1) g w x y z h ≠ 0 → …
    intro x y z h k a b c; rw [cube, if_neg (by omega)] at k
    --> x y z h : ℝ
    --> k : (if 0 < cell g w (x + h) (y + h) (z + h) h then 1 else ∏ i ∈ range 2, ∏ j ∈ range 2, ∏ k ∈ range 2, cube (n + 1 - 1) g w (x + ↑i * h) (y + ↑j * h) (z + ↑k * h) (h / 2)) ≠ 0
    --> a : |q.ofLp 0 - (x + h)| ≤ h;  b : |q.ofLp 1 - (y + h)| ≤ h;  c : |q.ofLp 2 - (z + h)| ≤ h
    split_ifs at k with p
    --> p : 0 < cell g w (x + h) (y + h) (z + h) h;  k : 1 ≠ 0
    · exact p.le.trans (cell2 a b c)
    --> p : ¬0 < cell g w (x + h) (y + h) (z + h) h
    --> k : ∏ i ∈ range 2, ∏ j ∈ range 2, ∏ k ∈ range 2, cube (n + 1 - 1) g w (x + ↑i * h) (y + ↑j * h) (z + ↑k * h) (h / 2) ≠ 0
    obtain ⟨i,u,a⟩ := s a; obtain ⟨j,v,b⟩ := s b; obtain ⟨l,r,c⟩ := s c
    --> i : ℕ;  u : i ∈ range 2;  a : |q.ofLp 0 - (x + ↑i * h + h / 2)| ≤ h / 2;  j : ℕ;  v : j ∈ range 2
    --> b : |q.ofLp 1 - (y + ↑j * h + h / 2)| ≤ h / 2;  l : ℕ;  r : l ∈ range 2
    --> c : |q.ofLp 2 - (z + ↑l * h + h / 2)| ≤ h / 2
    simp only [prod_ne_zero_iff] at k
    --> k : ∀ a ∈ range 2, ∀ a_2 ∈ range 2, ∀ a_4 ∈ range 2, cube (n + 1 - 1) g w (x + ↑a * h) (y + ↑a_2 * h) (z + ↑a_4 * h) (h / 2) ≠ 0
    exact ih _ _ _ _ (k i u j v l r) a b c
def PK (g j) := vec (sc g (rs (r0 (iK j))))
def P3 (g j) := if j < nK then PK g j else vec (nu g (cn (j-nK)))
lemma F3e (g w x) : F3 g w x = z3 w+∑ j ∈ range (n3 w), ∑ s ∈ range 2, c3 g w j*G (a3 g j) (P3 g j) (sig s x) := by
  rw [← flat2, F3]; congr! 3 with t; rw [Gsig]; congr 1
  --> t : ℕ;  a✝ : t ∈ range (2 * n3 w)  ⊢ vec (p3 g t) = sig (t % 2) (P3 g (t / 2))
  unfold P3 p3 PK; /-> ⊢ (vec fun d => sg (t % 2) d * if t / 2 < nK then sc g (rs (r0 (iK (t / 2)))) d else nu g (cn (t / 2 - nK)) d) = sig (t % 2) (if t / 2 < nK then vec (sc g (rs (r0 (iK (t / 2))))) else vec (nu g (cn (t / 2 - nK)))) -/ split_ifs <;> rw [sigv]
lemma F3p {g w} (hg : g < 4) (hw : w < 2) (q) : 0 ≤ F3 g w q := by
  wlog y : 0 ≤ q 1
  --> this : ∀ [HF] {g w : ℕ}, g < 4 → w < 2 → ∀ (q : Space), 0 ≤ q.ofLp 1 → 0 ≤ F3 g w q
  --> y : ¬0 ≤ q.ofLp 1
  · refine (this hg hw (sig 1 q) (by simp [sig, sg]; linarith)).trans_eq ?_
    --> ⊢ F3 g w (sig 1 q) = F3 g w q
    simp only [F3e, s2, sigs, sig0, add_comm]
  --> y : 0 ≤ q.ofLp 1
  by_cases! h : ∀ d, |q d| ≤ 128
  --> h : ∀ (d : Fin 3), |q.ofLp d| ≤ 128
  · have s d : ∃ i < 2, |q d-(128*(i:ℕ)-128+64)| ≤ 64 := by
      simp only [abs_le] at *
      --> h : ∀ (d : Fin 3), -128 ≤ q.ofLp d ∧ q.ofLp d ≤ 128
      --> ⊢ ∃ i < 2, -64 ≤ q.ofLp d - (128 * ↑i - 128 + 64) ∧ q.ofLp d - (128 * ↑i - 128 + 64) ≤ 64
      by_cases! l : q d ≤ 0
      --> l : q.ofLp d ≤ 0
      · refine ⟨0, by simp, ?_, ?_⟩ <;> push_cast <;> linarith [h d]
      --> l : 0 < q.ofLp d
      · refine ⟨1, by simp, ?_, ?_⟩ <;> push_cast <;> linarith [h d]
    obtain ⟨i,u,a⟩ := s 0; obtain ⟨j,v,b⟩ := s 2
    --> i : ℕ;  u : i < 2;  a : |q.ofLp 0 - (128 * ↑i - 128 + 64)| ≤ 64;  j : ℕ;  v : j < 2
    --> b : |q.ofLp 2 - (128 * ↑j - 128 + 64)| ≤ 64
    have := fCube g hg w hw i u j v
    --> this : cubes g w i j ≠ 0
    rw [cubes] at this
    --> this : cube 24 g w (128 * ↑i - 128) 0 (128 * ↑j - 128) 64 ≠ 0
    exact cube1 _ _ _ _ _ this a (abs_le.2 ⟨by linarith, by linarith [abs_le.1 (h 1)]⟩) b
  --> h : ∃ d, 128 < |q.ofLp d|
  obtain ⟨d,h⟩ := h
  --> d : Fin 3;  h : 128 < |q.ofLp d|
  grw [F3, ← fFar.2 g hg w hw, ← sum_add_distrib]; refine sum_nonneg fun t k => ?_
  --> t : ℕ;  k : t ∈ range (2 * n3 w)
  --> ⊢ 0 ≤ |c3 g w (t / 2)| * Real.exp (-a3 g (t / 2) * 9216) + c3 g w (t / 2) * G (a3 g (t / 2)) (vec (p3 g t)) q
  have a : |vec (p3 g t) d| ≤ 32 := by
    have := fFar.1 g hg t (by simp only [mem_range, n3] at k; split_ifs at k <;> omega) d d.2
    --> this : |p3 g t ↑d| ≤ 32
    fin_cases d <;> exact this
  have b : 96 ≤ ‖q-vec (p3 g t)‖ := le_trans (by linarith) ((abs_sub_abs_le_abs_sub (q d) (vec (p3 g t) d)).trans (PiLp.norm_apply_le (q-vec (p3 g t)) d))
  have : G (a3 g (t/2)) (vec (p3 g t)) q ≤ Real.exp (-a3 g (t/2)*9216) := by
    simp [G, a3p]; /-> ⊢ 9216 ≤ ‖q - vec (p3 g t)‖ ^ 2 -/ nlinarith
  grw [← this, ← add_mul]; /-> ⊢ 0 ≤ (|c3 g w (t / 2)| + c3 g w (t / 2)) * G (a3 g (t / 2)) (vec (p3 g t)) q -/ exact mul_nonneg (by linarith [neg_abs_le (c3 g w (t/2))]) (Gpos ..).le
end
section
open Numerics
lemma alp (k) : 0 < 2*al k := by unfold al; /-> ⊢ 0 < 2 * Real.exp (lal k) -/ positivity
lemma Ckp (k) : 0 < Ck k := by unfold Ck ck Z3 al; /-> ⊢ 0 < Real.exp (lck k) / √(Real.pi / (2 * Real.exp (lal k) + 2 * Real.exp (lal k))) ^ 3 -/ positivity
lemma hAp (k j) : 0 < hA k j := Real.exp_pos _
lemma fep (k) : 0 < fe k := Real.exp_pos _
lemma gfp (k) : 0 < gf k := Real.exp_pos _
lemma ep0 (k) : 0 ≤ ep k := by unfold ep ms; /-> ⊢ 0 ≤ if k < nmk then Real.exp (lms k) ^ pp else 0 -/ positivity
lemma ω1 (k z) : 1 ≤ ω k z := by have := ep0 k; rw [ω, add_assoc, le_add_iff_nonneg_right]; /-> this : 0 ≤ ep k  ⊢ 0 ≤ Real.exp (-lam k * z.ofLp 1) + ep k * (‖z - OO‖ ^ 2) ^ pp -/ positivity
lemma ωp (k z) : 0 < ω k z := one_pos.trans_le (ω1 k z)
lemma ωc (k) : Continuous (ω k) := by unfold ω; /-> ⊢ Continuous fun x => 1 + Real.exp (-lam k * x.ofLp 1) + ep k * (‖x - OO‖ ^ 2) ^ pp -/ fun_prop
lemma tω (k) : Tmp fun z => (ω k z)⁻¹ := ⟨(ωc k).inv₀ fun z => (ωp k z).ne', 0, 1, by simp [abs_of_pos (ωp _ _), inv_le_one₀, ωp, ω1]⟩
lemma ωr (k g z) : ω k (rot g z) = ω k z := by
  rw [ω, ω, ← (irot g).n z OO, show rot g OO = OO by simp [rot, OO, vec]]; /-> ⊢ 1 + Real.exp (-lam k * (rot g z).ofLp 1) + ep k * (‖rot g z - OO‖ ^ 2) ^ pp = 1 + Real.exp (-lam k * z.ofLp 1) + ep k * (‖rot g z - OO‖ ^ 2) ^ pp -/ rfl
lemma Dec.sg {f : Space → ℝ} {s} (h : Dec f) : Dec fun x => f (sig s x) := (isig s).dc h
macro_rules | `(tactic| dec0) => `(tactic| first | ap Dec.ga (alp _) | ap Dec.ga (hAp _ _) | ap Dec.ga (fep _) | ap Dec.ga (gfp _) | (ap Dec.sg; hyp))
macro_rules | `(tactic| tmp) => `(tactic| ap tω)
def Nu (g c) := vec (nu g c)
lemma Nu0 (g) : Nu g 0 = OO := by simp [Nu, nu, vec, OO]
def rf (g k) (z) := ∑ j ∈ range (nh k), hc k j*G (hA k j) (Nu g (hz k j)) z
lemma drf (g k) : Dec (rf g k) := by unfold rf; /-> ⊢ Dec fun z => ∑ j ∈ range (nh k), hc k j * G (hA k j) (Nu g (hz k j)) z -/ dec
lemma lgs (l : ℝ) (z : Space) : (1+Real.exp (-l*z 1))⁻¹+(1+Real.exp (-l*sig 1 z 1))⁻¹ = 1 := by
  simp [sig, sg, Real.exp_neg]; field_simp; /-> ⊢ Real.exp (l * z.ofLp 1) * (1 + Real.exp (l * z.ofLp 1)) + (Real.exp (l * z.ofLp 1) + 1) = (Real.exp (l * z.ofLp 1) + 1) * (1 + Real.exp (l * z.ofLp 1)) -/ ring
lemma sint {f : Space → ℝ} (d : Dec f) : (∫ z, f z)+∫ z, f z = ∫ z, f z+f (sig 1 z) := by rw [iadd d d.sg, (isig 1).int]
variable [HF]
lemma exrho (g k) : ∃ ρ : Space → ℝ, Dec ρ ∧ (∀ z, ρ z+ρ (sig 1 z) = rf g k z+rf g k (sig 1 z)) ∧ Dec (fun z => ω k z*(ρ z*ρ z)) ∧ ∫ z, ω k z*(ρ z*ρ z) = Jk g k/2 := by
  have d := drf g k
  --> d : Dec (rf g k)
  by_cases h : k < nmk
  --> h : k < nmk
  · refine ⟨rf g k, d, fun _ => rfl, ?_⟩
    --> ⊢ (Dec fun z => ω k z * (rf g k z * rf g k z)) ∧ ∫ (z : Space), ω k z * (rf g k z * rf g k z) = Jk g k / 2
    have e z : ω k z*(rf g k z*rf g k z) = ∑ i ∈ range (nh k), ∑ j ∈ range (nh k), hc k i*hc k j*(ω k z*(mo3 0 0 0 z*G (hA k i+hA k j) OO z)) := by
      rw [rf, sum_mul_sum]; simp only [mul_sum, hz, if_pos h, Nu0, ← GGc, mo3]; /-> ⊢ ∑ x ∈ range (nh k), ∑ i ∈ range (nh k), ω k z * (hc k x * G (hA k x) OO z * (hc k i * G (hA k i) OO z)) = ∑ x ∈ range (nh k), ∑ x_1 ∈ range (nh k), hc k x * hc k x_1 * (ω k z * (z.ofLp 0 ^ 0 * (z.ofLp 1 - oc 1) ^ 0 * z.ofLp 2 ^ 0 * (G (hA k x) OO z * G (hA k x_1) OO z))) -/ exact scg fun _ _ => scg fun _ _ => by ring
    have m z : mo3 0 0 0 z = mo 0 z := by simp [mo0, mo3]
    choose a b using fun i j => Iom (add_pos (hAp k i) (hAp k j)) k 0
    --> a : ∀ (i j : ℕ), Dec fun x => ω k x * (mo 0 x * G (hA k i + hA k j) OO x)
    --> b : ∀ (i j : ℕ), ∫ (x : Space), ω k x * (mo 0 x * G (hA k i + hA k j) OO x) = om k (hA k i + hA k j) 0
    simp only [e, m]; refine ⟨by dec, ?_⟩; ilin; /-> ⊢ ∑ x ∈ range (nh k), ∑ x_1 ∈ range (nh k), hc k x * hc k x_1 * ∫ (a : Space), ω k a * (mo 0 a * G (hA k x + hA k x_1) OO a) = Jk g k / 2 -/ simp [b, Jk, h]
  --> h : ¬k < nmk
  have o z : (ω k z)⁻¹+(ω k (sig 1 z))⁻¹ = 1 := by simpa [ω, ep, h] using lgs (lam k) z
  refine ⟨fun z => (rf g k z+rf g k (sig 1 z))*(ω k z)⁻¹, by dec, fun z => ?_, ?_⟩
  --> z : Space
  --> ⊢ (fun z => (rf g k z + rf g k (sig 1 z)) * (ω k z)⁻¹) z + (fun z => (rf g k z + rf g k (sig 1 z)) * (ω k z)⁻¹) (sig 1 z) = rf g k z + rf g k (sig 1 z)
  · simp only [sigs]; /-> ⊢ … + (rf g k (sig 1 z) + rf g k z) * (ω k (sig 1 z))⁻¹ = rf g k z + rf g k (sig 1 z) -/ linear_combination (rf g k z+rf g k (sig 1 z))*o z
  --> ⊢ (Dec fun z => ω k z * ((fun z => (rf g k z + rf g k (sig 1 z)) * (ω k z)⁻¹) z * (fun z => (rf g k z + rf g k (sig 1 z)) * (ω k z)⁻¹) z)) ∧ ∫ (z : Space), ω k z * ((fun z => (rf g k z + rf g k (sig 1 z)) * (ω k z)⁻¹) z * (fun z => (rf g k z + rf g k (sig 1 z)) * (ω k z)⁻¹) z) = Jk g k / 2
  have e z (a : ℝ) : ω k z*(a*(ω k z)⁻¹*(a*(ω k z)⁻¹)) = a^2*(ω k z)⁻¹ := by have := ωp k z; /-> this : 0 < ω k z -/ field_simp
  have d2 : Dec fun z => (rf g k z+rf g k (sig 1 z))^2*(ω k z)⁻¹ := by dec
  have d3 : Dec fun z => ∑ s ∈ range 2, rf g k z*rf g k (sig s z) := by dec
  simp only [e]; refine ⟨d2, ?_⟩
  --> ⊢ ∫ (z : Space), (rf g k z + rf g k (sig 1 z)) ^ 2 * (ω k z)⁻¹ = Jk g k / 2
  trans ∫ z, ∑ s ∈ range 2, rf g k z*rf g k (sig s z)
  --> ⊢ … = ∫ (z : Space), ∑ s ∈ range 2, rf g k z * rf g k (sig s z)
  · rw [← add_self_div_two (∫ z, _), ← add_self_div_two (∫ z, ∑ s ∈ range 2, _)]; congr 1
    --> ⊢ (∫ (z : Space), …) + ∫ (z : Space), (rf g k z + rf g k (sig 1 z)) ^ 2 * (ω k z)⁻¹ = (∫ (z : Space), …) + ∫ (z : Space), ∑ s ∈ range 2, rf g k z * rf g k (sig s z)
    rw [sint d2, sint d3]; refine icg fun z => ?_
    --> z : Space
    --> ⊢ … + (rf g k (sig 1 z) + rf g k (sig 1 (sig 1 z))) ^ 2 * (ω k (sig 1 z))⁻¹ = … + ∑ s ∈ range 2, rf g k (sig 1 z) * rf g k (sig s (sig 1 z))
    simp only [s2, sigs, sig0]; /-> ⊢ … + (rf g k (sig 1 z) + rf g k z) ^ 2 * (ω k (sig 1 z))⁻¹ = rf g k z * rf g k z + rf g k z * rf g k (sig 1 z) + (rf g k (sig 1 z) * rf g k (sig 1 z) + rf g k (sig 1 z) * rf g k z) -/ linear_combination (rf g k z+rf g k (sig 1 z))^2*o z
  --> ⊢ ∫ (z : Space), ∑ s ∈ range 2, rf g k z * rf g k (sig s z) = Jk g k / 2
  simp only [rf, sum_mul_sum, Gsig, mul_mul_mul_comm (hc _ _) (G ..)]; swp 2 (nh k); ilin
  --> ⊢ ∑ x ∈ range (nh k), ∑ x_1 ∈ range (nh k), ∑ x_2 ∈ range 2, hc k x * hc k x_1 * ∫ (a : Space), G (hA k x) (Nu g (hz k x)) a * G (hA k x_1) (sig x_2 (Nu g (hz k x_1))) a = Jk g k / 2
  simp only [IGG (add_pos (hAp _ _) (hAp _ _))]
  --> ⊢ ∑ x ∈ range (nh k), ∑ x_1 ∈ range (nh k), ∑ x_2 ∈ range 2, hc k x * hc k x_1 * (Z3 (hA k x + hA k x_1) * G (red (hA k x) (hA k x_1)) (Nu g (hz k x)) (sig x_2 (Nu g (hz k x_1)))) = Jk g k / 2
  simp only [Jk, if_neg h, mul_div_cancel_left₀ _ (two_ne_zero' ℝ)]
  --> ⊢ … = ∑ x ∈ range (nh k), ∑ x_1 ∈ range (nh k), hc k x * hc k x_1 * ∑ s ∈ range 2, Z3 (hA k x + hA k x_1) * Real.exp (-red (hA k x) (hA k x_1) * ∑ d ∈ range 3, (sg s d * nu g (hz k x_1) d - nu g (hz k x) d) ^ 2)
  simp only [mul_sum (range 2), G, Nu, sigv, nsq, s3]; rfl
lemma hshell {k n} {ρ : Space → ℝ} {a : ℕ → Space → ℝ} (d : Dec ρ) (d2 : Dec fun z => ω k z*(ρ z*ρ z)) (da : ∀ i, Dec (a i)) (d3 : ∀ i j, Dec fun z => ω k z*(a i z*a j z))
    (X : Cf) (p : ℝ) (Y : ℕ → ℝ) : 2*p^2*∑ i, ∫ z, ρ z*G (2*al k) (X i) z ≤ Ck k*p^2*(∫ z, (∑ i, G (2*al k) (X i) z)^2*(ω k z)⁻¹)+p^2*(∫ z, ω k z*(ρ z*ρ z))/Ck k
      +(2*p*∑ j ∈ range n, Y j*((∑ i, ∫ z, a j z*G (2*al k) (X i) z)-(∫ z, ω k z*(ρ z*a j z))/Ck k)+∑ i ∈ range n, ∑ j ∈ range n, Y i*Y j*((∫ z, ω k z*(a i z*a j z))/Ck k)) := by
  have d4 j : Dec fun z => ω k z*(ρ z*a j z) := (d2.add (d3 j j)).mono ((ωc k).mul (d.c.mul (da j).c)) fun z => by
    --> j : ℕ;  z : Space  ⊢ |ω k z * (ρ z * a j z)| ≤ |ω k z * (ρ z * ρ z) + ω k z * (a j z * a j z)|
    rw [← mul_add, abs_mul, abs_mul (ω k z)]; gcongr _*?_
    --> ⊢ |ρ z * a j z| ≤ |ρ z * ρ z + a j z * a j z|
    apply abs_le_abs <;> nlinarith [sq_nonneg (ρ z+a j z), sq_nonneg (ρ z-a j z)]
  have l z : 2*p^2*∑ i, ρ z*G (2*al k) (X i) z ≤ Ck k*p^2*((∑ i, G (2*al k) (X i) z)^2*(ω k z)⁻¹)+p^2*(ω k z*(ρ z*ρ z))/Ck k
      +(2*p*∑ j ∈ range n, Y j*((∑ i, a j z*G (2*al k) (X i) z)-(ω k z*(ρ z*a j z))/Ck k)+∑ i ∈ range n, ∑ j ∈ range n, Y i*Y j*((ω k z*(a i z*a j z))/Ck k)) := by
    simp only [← mul_sum]; generalize ∑ i, G (2*al k) (X i) z = S
    --> S : ℝ
    --> ⊢ 2 * p ^ 2 * (ρ z * S) ≤ Ck k * p ^ 2 * (S ^ 2 * (ω k z)⁻¹) + … + (2 * p * ∑ x ∈ range n, Y x * (a x z * S - ω k z * (ρ z * a x z) / Ck k) + …)
    have e1 : ∑ j ∈ range n, Y j*(a j z*S-(ω k z*(ρ z*a j z))/Ck k) = (∑ j ∈ range n, Y j*a j z)*(S-ω k z*ρ z/Ck k) := by
      rw [sum_mul]; /-> ⊢ … = ∑ i ∈ range n, Y i * a i z * (S - ω k z * ρ z / Ck k) -/ exact scg fun _ _ => by ring
    have e2 : ∑ i ∈ range n, ∑ j ∈ range n, Y i*Y j*((ω k z*(a i z*a j z))/Ck k) = (∑ j ∈ range n, Y j*a j z)*(∑ j ∈ range n, Y j*a j z)*(ω k z/Ck k) := by
      rw [sum_mul_sum]; simp only [sum_mul]; /-> ⊢ … = ∑ x ∈ range n, ∑ i ∈ range n, Y x * a x z * (Y i * a i z) * (ω k z / Ck k) -/ exact scg fun _ _ => scg fun _ _ => by ring
    rw [e1, e2, ← sub_nonneg]; generalize ∑ j ∈ range n, Y j*a j z = A
    --> A : ℝ
    --> ⊢ 0 ≤ … + (2 * p * (A * (S - ω k z * ρ z / Ck k)) + A * A * (ω k z / Ck k)) - 2 * p ^ 2 * (ρ z * S)
    have := Ckp k; have := ωp k z
    --> this✝ : 0 < Ck k;  this : 0 < ω k z
    refine (by positivity : 0 ≤ (Ck k*p*S-ω k z*(p*ρ z-A))^2/(Ck k*ω k z)).trans_eq ?_
    --> ⊢ (Ck k * p * S - ω k z * (p * ρ z - A)) ^ 2 / (Ck k * ω k z) = …
    field_simp; /-> ⊢ … = p ^ 2 * (Ck k ^ 2 * S ^ 2 + ω k z ^ 2 * ρ z ^ 2) + ω k z * A * (p * 2 * (Ck k * S - ω k z * ρ z) + ω k z * A) - Ck k * p ^ 2 * S * ω k z * ρ z * 2 -/ ring
  have := imono (μ := volume) l (by dec) (by dec)
  --> this : ∫ (x : Space), 2 * p ^ 2 * ∑ i, ρ x * G (2 * al k) (X i) x ≤ ∫ (x : Space), Ck k * p ^ 2 * ((∑ i, G (2 * al k) (X i) x) ^ 2 * (ω k x)⁻¹) + p ^ 2 * (ω k x * (ρ x * ρ x)) / Ck k + (2 * p * ∑ j ∈ range n, Y j * (∑ i, a j x * G (2 * al k) (X i) x - ω k x * (ρ x * a j x) / Ck k) + ∑ i ∈ range n, ∑ j ∈ range n, Y i * Y j * (ω k x * (a i x * a j x) / Ck k))
  ilin at this; exact this
def Mb (k) (z) := if k < nmk then ∑ s ∈ range 2, (∑ j ∈ range nmc, mc j*G (mb j*ms k) (sig s OO) z-rz 5) else 1
def Se (k) (x) := if k < nmk then ∑ j ∈ range nmc, -Ck k/2*(mc j*Z3 (mb j*ms k+(2*al k+2*al k)))*G (red (mb j*ms k) (2*al k+2*al k)) OO x else -ck k/4
lemma CkZ (k) : Ck k*Z3 (2*al k+2*al k) = ck k := div_mul_cancel₀ _ (Z3p (add_pos (alp k) (alp k))).ne'
lemma IMb (k x) : Dec (fun z => Mb k z*G (2*al k+2*al k) x z) ∧ Ck k*∫ z, Mb k z*G (2*al k+2*al k) x z = -2*∑ s ∈ range 2, Se k (sig s x)-(if k < nmk then 18*ck k*rz 5 else 0)/9 := by
  have p := add_pos (alp k) (alp k)
  --> p : 0 < 2 * al k + 2 * al k
  have q j : 0 < mb j*ms k := by unfold mb ms; /-> ⊢ 0 < Real.exp (lmb j) * Real.exp (lms k) -/ positivity
  unfold Mb Se; split_ifs
  --> h✝ : k < nmk  ⊢ (long)
  · simp only [sum_mul, sub_mul, mul_assoc]; refine ⟨by dec, ?_⟩; ilin
    --> ⊢ Ck k * ∑ x_1 ∈ range 2, ((∑ x_2 ∈ range nmc, mc x_2 * ∫ (a : Space), G (mb x_2 * ms k) (sig x_1 OO) a * G (2 * al k + 2 * al k) x a) - rz 5 * ∫ (a : Space), G (2 * al k + 2 * al k) x a) = -2 * ∑ x_1 ∈ range 2, ∑ x_2 ∈ range nmc, -Ck k / 2 * (mc x_2 * (Z3 (mb x_2 * ms k + (2 * al k + 2 * al k)) * G (red (mb x_2 * ms k) (2 * al k + 2 * al k)) OO (sig x_1 x))) - 18 * (ck k * rz 5) / 9
    simp only [IG p, IGG (add_pos (q _) p), Gsig, ← mul_sum, s2, ← CkZ]; ring
  --> h✝ : ¬k < nmk
  --> ⊢ (Dec fun z => 1 * G (2 * al k + 2 * al k) x z) ∧ Ck k * ∫ (z : Space), 1 * G (2 * al k + 2 * al k) x z = -2 * ∑ x ∈ range 2, -ck k / 4 - 0 / 9
  · refine ⟨by dec, ?_⟩; simp [IG p, CkZ]; /-> ⊢ ck k = -(2 * (2 * (-ck k / 4))) -/ ring
lemma sqs {n} (f : Fin n → ℝ) : (∑ i, f i)^2 = ∑ i, f i*f i+2*∑ i, ∑ j ∈ Iio i, f j*f i := by
  have (i j : Fin n) : f i*f j = (if i = j then f i*f i else 0)+(if j < i then f j*f i else 0)+(if i < j then f i*f j else 0) := by grind
  rw [pow_two, sum_mul_sum, sum_congr rfl fun i _ => sum_congr rfl fun j _ => this i j]
  --> ⊢ ∑ i, ∑ j, (((if i = j then f i * f i else 0) + if j < i then f j * f i else 0) + if i < j then f i * f j else 0) = …
  simp only [sum_add_distrib, sum_ite_eq, mem_univ, if_true]
  --> ⊢ ((∑ x, f x * f x + ∑ x, ∑ x_1, if x_1 < x then f x_1 * f x else 0) + ∑ x, ∑ x_1, if x < x_1 then f x * f x_1 else 0) = ∑ x, f x * f x + 2 * ∑ i, ∑ j < i, f j * f i
  rw [sum_comm (f := fun i j => if i < j then f i*f j else 0)]; simp only [← sum_filter, filter_gt_eq_Iio]; /-> ⊢ ∑ x, f x * f x + ∑ x, ∑ x_1 < x, f x_1 * f x + ∑ x, ∑ x_1 < x, f x_1 * f x = ∑ x, f x * f x + 2 * ∑ x, ∑ x_1 < x, f x_1 * f x -/ ring
lemma pshell (k) (X : Cf) : Ck k*∑ s ∈ range 2, ∫ z, (∑ i, G (2*al k) (sig s (X i)) z)^2*(ω k z)⁻¹ ≤
    2*∑ i, ∑ j ∈ Iio i, ck k*G (al k) (X j) (X i)-2*∑ i, ∑ s ∈ range 2, Se k (sig s (X i))-2*(if k < nmk then 18*ck k*rz 5 else 0) := by
  have a z : (ω k z)⁻¹ ≤ (1+Real.exp (-lam k*z 1))⁻¹ := inv_anti₀ (by positivity) (le_add_of_nonneg_right (by have := ep0 k; /-> z : Space;  this : 0 ≤ ep k  ⊢ 0 ≤ ep k * (‖z - OO‖ ^ 2) ^ pp -/ positivity))
  have b z := (add_le_add (a z) (a (sig 1 z))).trans_eq (lgs _ _)
  --> b : ∀ (z : Space), (ω k z)⁻¹ + (ω k (sig 1 z))⁻¹ ≤ 1
  have c z : (ω k z)⁻¹+(ω k (sig 1 z))⁻¹ ≤ Mb k z := by
    unfold Mb; split_ifs with h; swap; /-> h : ¬k < nmk  ⊢ (ω k z)⁻¹ + (ω k (sig 1 z))⁻¹ ≤ 1 -/ exact b z
    --> h : k < nmk
    --> ⊢ (ω k z)⁻¹ + (ω k (sig 1 z))⁻¹ ≤ ∑ s ∈ range 2, (∑ j ∈ range nmc, mc j * G (mb j * ms k) (sig s OO) z - rz 5)
    have m : 0 < ms k := Real.exp_pos _
    have e z : (ω k z)⁻¹ ≤ ∑ j ∈ range nmc, mc j*G (mb j*ms k) OO z-rz 5 := by
      refine le_trans ?_ ((rad5 (t := ms k*‖z-OO‖^2) (by positivity)).trans_eq (by simp [G, mul_assoc]))
      --> ⊢ (ω k z)⁻¹ ≤ (1 + (ms k * ‖z - OO‖ ^ 2) ^ pp)⁻¹
      gcongr; simp [ω, ep, h, mul_pow]; /-> ⊢ 0 ≤ Real.exp (-(lam k * z.ofLp 1)) -/ positivity
    simpa only [s2, ← Gsig, sig0] using add_le_add (e z) (e (sig 1 z))
  have d : Dec fun z => (∑ i, G (2*al k) (X i) z)^2 := by dec
  have d1 s : Dec fun z => (∑ i, G (2*al k) (X i) z)^2*(ω k (sig s z))⁻¹ := by
    have := (isig s).dc (((isig s).dc d).mul (tω k))
    --> this : Dec fun x => (∑ i, G (2 * al k) (X i) (sig s (sig s x))) ^ 2 * (ω k (sig s x))⁻¹
    simp only [sigs] at this; /-> this : Dec fun x => (∑ x_1, G (2 * al k) (X x_1) x) ^ 2 * (ω k (sig s x))⁻¹ -/ exact this
  have l z : ∑ s ∈ range 2, (∑ i, G (2*al k) (X i) z)^2*(ω k (sig s z))⁻¹ ≤ ∑ i, Mb k z*G (2*al k+2*al k) (X i) z+2*∑ i, ∑ j ∈ Iio i, G (2*al k) (X j) z*G (2*al k) (X i) z := by
    rw [← mul_sum, ← mul_sum, s2, sig0, sqs, add_mul, mul_comm (Mb _ _), sum_congr rfl fun i _ => GGc (2*al k) (2*al k) (X i) z]
    --> ⊢ (∑ i, G (2 * al k + 2 * al k) (X i) z) * ((ω k z)⁻¹ + (ω k (sig 1 z))⁻¹) + (2 * …) * ((ω k z)⁻¹ + (ω k (sig 1 z))⁻¹) ≤ (∑ i, G (2 * al k + 2 * al k) (X i) z) * Mb k z + 2 * ∑ i, ∑ j < i, G (2 * al k) (X j) z * G (2 * al k) (X i) z
    exact add_le_add (mul_le_mul_of_nonneg_left (c z) (sum_nonneg fun _ _ => (Gpos ..).le)) (mul_le_of_le_one_right (mul_nonneg two_pos.le (sum_nonneg fun _ _ => sum_nonneg fun _ _ => (mul_pos (Gpos ..) (Gpos ..)).le)) (b z))
  choose d2 e using IMb k
  --> d2 : ∀ (x : Space), Dec fun z => Mb k z * G (2 * al k + 2 * al k) x z
  --> e : ∀ (x : Space), Ck k * ∫ (z : Space), Mb k z * G (2 * al k + 2 * al k) x z = -2 * ∑ s ∈ range 2, Se k (sig s x) - (if k < nmk then 18 * ck k * rz 5 else 0) / 9
  have := mul_le_mul_of_nonneg_left (imono (μ := volume) l (by dec) (by dec)) (Ckp k).le
  --> this : Ck k * ∫ (x : Space), ∑ s ∈ range 2, (∑ i, G (2 * al k) (X i) x) ^ 2 * (ω k (sig s x))⁻¹ ≤ Ck k * ∫ (x : Space), ∑ i, Mb k x * G (2 * al k + 2 * al k) (X i) x + 2 * ∑ i, ∑ j < i, G (2 * al k) (X j) x * G (2 * al k) (X i) x
  ilin at this
  --> this : Ck k * ∑ i ∈ range 2, ∫ (x : Space), (∑ i, G (2 * al k) (X i) x) ^ 2 * (ω k (sig i x))⁻¹ ≤ Ck k * ((∑ i, ∫ (x : Space), …) + 2 * ∑ x, ∑ i < x, ∫ (x_1 : Space), G (2 * al k) (X i) x_1 * G (2 * al k) (X x) x_1)
  refine le_trans (le_of_eq ?_) (this.trans_eq ?_)
  --> ⊢ … = Ck k * ∑ i ∈ range 2, ∫ (x : Space), (∑ i, G (2 * al k) (X i) x) ^ 2 * (ω k (sig i x))⁻¹
  · refine congrArg _ (scg fun s _ => ?_); rw [← (isig s).int]
    --> s : ℕ;  x✝ : s < 2
    --> ⊢ ∫ (x : Space), (∑ i, G (2 * al k) (sig s (X i)) (sig s x)) ^ 2 * (ω k (sig s x))⁻¹ = ∫ (x : Space), (∑ i, G (2 * al k) (X i) x) ^ 2 * (ω k (sig s x))⁻¹
    exact icg fun z => by rw [sum_congr rfl fun i _ => (isig s).g _ (X i) z]
  --> ⊢ Ck k * ((∑ i, ∫ (x : Space), Mb k x * G (2 * al k + 2 * al k) (X i) x) + 2 * ∑ x, ∑ i < x, ∫ (x_1 : Space), G (2 * al k) (X i) x_1 * G (2 * al k) (X x) x_1) = …
  have r : red (2*al k) (2*al k) = al k := by unfold red al; field_simp; /-> ⊢ 2 = 1 + 1 -/ ring
  clear this l
  rw [mul_add, mul_sum, sum_congr rfl fun i _ => e (X i), sum_sub_distrib, sum_const, card_fin]
  --> ⊢ ∑ x, -2 * ∑ s ∈ range 2, Se k (sig s (X x)) - 18 • ((if k < nmk then 18 * ck k * rz 5 else 0) / 9) + Ck k * (2 * …) = …
  have := IGG (add_pos (alp k) (alp k))
  --> this : ∀ (A B : Space), ∫ (x : Space), G (2 * al k) A x * G (2 * al k) B x = Z3 (2 * al k + 2 * al k) * G (red (2 * al k) (2 * al k)) A B
  rw [r] at this
  --> this : ∀ (A B : Space), ∫ (x : Space), G (2 * al k) A x * G (2 * al k) B x = Z3 (2 * al k + 2 * al k) * G (al k) A B
  rw [sum_congr rfl fun i _ => sum_congr rfl fun j _ => this (X j) (X i), ← CkZ]; simp only [← mul_sum]; /-> ⊢ -2 * … - 18 • ((if k < nmk then 18 * (Ck k * Z3 (2 * al k + 2 * al k)) * rz 5 else 0) / 9) + Ck k * (2 * (Z3 (2 * al k + 2 * al k) * ∑ i, ∑ i_1 < i, G (al k) (X i_1) (X i))) = 2 * (Ck k * Z3 (2 * al k + 2 * al k) * ∑ i, ∑ i_1 < i, G (al k) (X i_1) (X i)) - 2 * ∑ i, ∑ s ∈ range 2, Se k (sig s (X i)) - 2 * if k < nmk then 18 * (Ck k * Z3 (2 * al k + 2 * al k)) * rz 5 else 0 -/ ring
def aF (k a) := Fn na DL (aE k) (Af a k)
def fF (a) := Fn ng DL gf fun e v => Ff e v a
lemma dfF (a) : Dec (fF a) := dFn fun _ _ => gfp _
lemma DL13 : DL ≤ 13 := fSz.2.1.trans (by simp)
lemma aEp {k j} (h : k < nk) (l : j < na) : 0 < aE k j := div_pos (mul_pos (alp k) (gfp _)) (sub_pos.2 (fAe k h j l).2)
lemma conv (a x) : ∑ k ∈ range nk, ∫ z, aF k a z*G (2*al k) x z = fF a x := by
  simp only [fF, Fn, Ff, Psum, sum_mul]; swp ng nk; swp ng na
  --> ⊢ … = ∑ x_1 ∈ range nk, ∑ y ∈ range na, ∑ x_2 ∈ range ng, Pol DL (fun u => if 3 * x_1 + y = x_2 then ∑ u_1 ∈ range n1, Af a x_1 y u_1 * Cv x_1 y u_1 u else 0) x * G (gf x_2) OO x
  refine scg fun k h => ?_
  --> k : ℕ;  h : k < nk
  --> ⊢ … = ∑ y ∈ range na, ∑ x_1 ∈ range ng, Pol DL (fun u => if 3 * k + y = x_1 then ∑ u_1 ∈ range n1, Af a k y u_1 * Cv k y u_1 u else 0) x * G (gf x_1) OO x
  have d j (l : j ∈ range na) : Dec (G (aE k j) OO) := .ga (aEp h (mem_range.1 l))
  conv_lhs => simp only [aF, Fn, Pol, sum_mul, mul_assoc]
  --> ⊢ ∫ (z : Space), ∑ x_1 ∈ range na, ∑ x_2 ∈ range (nm DL), Af a k x_1 x_2 * (mo x_2 z * (G (aE k x_1) OO z * G (2 * al k) x z)) = …
  rw [isum fun j l => by have := d j l; dec]; refine scg fun j l => ?_
  --> j : ℕ;  l : j < na
  --> ⊢ ∫ (x_1 : Space), ∑ x_2 ∈ range (nm DL), Af a k j x_2 * (mo x_2 x_1 * (G (aE k j) OO x_1 * G (2 * al k) x x_1)) = ∑ x_1 ∈ range ng, Pol DL (fun u => if 3 * k + j = x_1 then ∑ u_1 ∈ range n1, Af a k j u_1 * Cv k j u_1 u else 0) x * G (gf x_1) OO x
  have p := aEp h l
  --> p : 0 < aE k j
  obtain ⟨m,n⟩ := fAe k h j l
  --> m : 3 * k + j < ng;  n : gf (3 * k + j) < 2 * al k
  rw [isum (by dec), sum_eq_single_of_mem _ (mem_range.2 m) fun b _ n => by simp [n.symm, Pol]]
  --> ⊢ ∑ i ∈ range (nm DL), ∫ (x_1 : Space), Af a k j i * (mo i x_1 * …) = Pol DL (fun u => if 3 * k + j = 3 * k + j then … else 0) x * G (gf (3 * k + j)) OO x
  simp only [if_true, Psum, Pmul, sum_mul, integral_const_mul, Cv]
  --> ⊢ ∑ x_1 ∈ range (nm DL), Af a k j x_1 * ∫ (a : Space), mo x_1 a * (G (aE k j) OO a * G (2 * al k) x a) = ∑ i ∈ range n1, Af a k j i * Pol DL (cv (aE k j) (2 * al k) i) x * G (gf (3 * k + j)) OO x
  refine scg fun u hu => ?_
  --> u : ℕ;  hu : u < nm DL
  --> ⊢ Af a k j u * ∫ (a : Space), mo u a * … = Af a k j u * Pol DL (cv (aE k j) (2 * al k) u) x * G (gf (3 * k + j)) OO x
  rw [Pcv (add_pos p (alp k)) DL13 hu, mul_assoc]; congr
  --> ⊢ red (aE k j) (2 * al k) = gf (3 * k + j)
  rw [red, div_eq_iff (add_pos p (alp k)).ne', aE]; have := sub_pos.2 n; field_simp; /-> this : 0 < 2 * al k - gf (3 * k + j)  ⊢ 2 * al k ^ 2 * gf (3 * k + j) = al k * gf (3 * k + j) * (gf (3 * k + j) + (2 * al k - gf (3 * k + j))) -/ ring
def Uk (g k x) := ∑ j ∈ range (nh k), hc k j*Z3 (hA k j+2*al k)*G (red (hA k j) (2*al k)) (Nu g (hz k j)) x+Se k x
lemma shell (g k) : ∃ l : ℕ → ℝ, ∀ (X : Cf) (p : ℝ) (Y : ℕ → ℕ → ℝ), (∑ i, ∑ s ∈ range 2, Uk g k (sig s (X i))-(Jk g k/Ck k/2-if k < nmk then 18*ck k*rz 5 else 0))*p^2 ≤
    (∑ i, ∑ j ∈ Iio i, ck k*G (al k) (X j) (X i))*p^2+if k < nk then ∑ s ∈ range 2, (p*∑ a ∈ range nf, Y s a*((∑ i, ∫ z, aF k a z*G (2*al k) (io g s (X i)) z)-l a)+(∑ a ∈ range nf, ∑ b ∈ range nf, Y s a*Y s b*(Gk k a b/Ck k))/2) else 0 := by
  obtain ⟨ρ,d,e,d2,J⟩ := exrho g k
  --> ρ : Space → ℝ;  d : Dec ρ;  e : ∀ (z : Space), ρ z + ρ (sig 1 z) = rf g k z + rf g k (sig 1 z)
  --> d2 : Dec fun z => ω k z * (ρ z * ρ z);  J : ∫ (z : Space), ω k z * (ρ z * ρ z) = Jk g k / 2
  have H x : ∑ s ∈ range 2, Uk g k (sig s x) = (∑ s ∈ range 2, ∫ z, ρ z*G (2*al k) (sig s x) z)+∑ s ∈ range 2, Se k (sig s x) := by
    have q {ρ} (d : Dec ρ) : ∑ s ∈ range 2, ∫ z, ρ z*G (2*al k) (sig s x) z = ∫ z, (ρ z+ρ (sig 1 z))*G (2*al k) x z := by
      simp only [s2, sig0, add_mul]; ilin; congr 1; rw [← (isig 1).int]; /-> ⊢ ∫ (x_1 : Space), ρ (sig 1 x_1) * G (2 * al k) (sig 1 x) (sig 1 x_1) = ∫ (x_1 : Space), ρ (sig 1 x_1) * G (2 * al k) x x_1 -/ simp only [(isig 1).g]
    simp only [q d, e, ← q (drf g k)]; simp only [rf, sum_mul, mul_assoc]; ilin
    --> ⊢ ∑ s ∈ range 2, Uk g k (sig s x) = (∑ x_1 ∈ range 2, ∑ x_2 ∈ range (nh k), hc k x_2 * ∫ (a : Space), G (hA k x_2) (Nu g (hz k x_2)) a * G (2 * al k) (sig x_1 x) a) + ∑ s ∈ range 2, Se k (sig s x)
    simp only [IGG (add_pos (hAp _ _) (alp k)), Uk, sum_add_distrib, mul_assoc]
  refine ⟨fun a => (∫ z, ω k z*(ρ z*aF k a (rot g z)))/Ck k, fun X p Y => ?_⟩
  --> X : Cf;  p : ℝ;  Y : ℕ → ℕ → ℝ
  --> ⊢ … ≤ … + if k < nk then ∑ s ∈ range 2, (p * ∑ a ∈ range nf, Y s a * (… - (fun a => (∫ (z : Space), ω k z * (ρ z * aF k a (rot g z))) / Ck k) a) + …) else 0
  have P := mul_le_mul_of_nonneg_left (pshell k X) (sq_nonneg p)
  --> P : p ^ 2 * (Ck k * ∑ s ∈ range 2, ∫ (z : Space), (∑ i, G (2 * al k) (sig s (X i)) z) ^ 2 * (ω k z)⁻¹) ≤ p ^ 2 * (2 * ∑ i, ∑ j < i, ck k * G (al k) (X j) (X i) - 2 * ∑ i, ∑ s ∈ range 2, Se k (sig s (X i)) - 2 * if k < nmk then 18 * ck k * rz 5 else 0)
  simp only [H]
  --> ⊢ (∑ x, ((∑ s ∈ range 2, ∫ (z : Space), ρ z * G (2 * al k) (sig s (X x)) z) + ∑ s ∈ range 2, Se k (sig s (X x))) - …) * p ^ 2 ≤ … + if k < nk then ∑ x ∈ range 2, (p * ∑ x_1 ∈ range nf, Y x x_1 * ((∑ i, ∫ (z : Space), aF k x_1 z * G (2 * al k) (io g x (X i)) z) - (∫ (z : Space), ω k z * (ρ z * aF k x_1 (rot g z))) / Ck k) + (∑ a ∈ range nf, ∑ b ∈ range nf, Y x a * Y x b * (Gk k a b / Ck k)) / 2) else 0
  by_cases h : k < nk
  --> h : k < nk
  · have q a b := IFF (n := na) (a := aE k) DL13 (fun i hi j hj => Iom (add_pos (aEp h hi) (aEp h hj)) k) (Af a k) (Af b k)
    --> q : ∀ (a b : ℕ), (Dec fun x => ω k x * (Fn na DL (aE k) (Af a k) x * Fn na DL (aE k) (Af b k) x)) ∧ ∫ (x : Space), ω k x * (Fn na DL (aE k) (Af a k) x * Fn na DL (aE k) (Af b k) x) = ∑ i ∈ range na, ∑ u ∈ range (nm DL), Af a k i u * ∑ j ∈ range na, ∑ v ∈ range (nm DL), Af b k j v * om k (aE k i + aE k j) (ml u v)
    have r s := hshell (n := nf) (a := fun a z => aF k a (rot g z)) d d2 (fun a => (irot g).dc (dFn fun _ => aEp h)) (fun a b => by simpa only [ωr, aF] using (irot g).dc (q a b).1) (fun i => sig s (X i)) p (Y s)
    have e1 a b : ∫ z, ω k z*(aF k a (rot g z)*aF k b (rot g z)) = Gk k a b := by
      refine Eq.trans ?_ (q a b).2; symm; rw [← (irot g).int]; /-> ⊢ ∫ (x : Space), ω k (rot g x) * (Fn na DL (aE k) (Af a k) (rot g x) * Fn na DL (aE k) (Af b k) (rot g x)) = … -/ simp only [ωr, aF]
    have e2 a x : ∫ z, aF k a (rot g z)*G (2*al k) x z = ∫ z, aF k a z*G (2*al k) (rot g x) z := by
      symm; rw [← (irot g).int]; /-> ⊢ ∫ (x_1 : Space), aF k a (rot g x_1) * G (2 * al k) (rot g x) (rot g x_1) = … -/ simp only [(irot g).g]
    simp only [e1, e2, J, if_pos h, s2, io, sum_add_distrib] at r P ⊢; /-> P : p ^ 2 * (Ck k * ((∫ (z : Space), (∑ i, G (2 * al k) (sig 0 (X i)) z) ^ 2 * (ω k z)⁻¹) + ∫ (z : Space), (∑ i, G (2 * al k) (sig 1 (X i)) z) ^ 2 * (ω k z)⁻¹)) ≤ p ^ 2 * (… - 2 * (∑ x, Se k (sig 0 (X x)) + ∑ x, Se k (sig 1 (X x))) - …)  ⊢ (long) -/ linear_combination (r 0+r 1+P)/2
  --> h : ¬k < nk
  · have r s := hshell (n := 0) (a := fun _ => ρ) d d2 (fun _ => d) (fun _ _ => d2) (fun i => sig s (X i)) p (Y s)
    simp only [J, if_neg h, s2, sum_add_distrib, sum_range_zero] at r P ⊢; linear_combination (r 0+r 1+P)/2
lemma psd1 {n} {m : ℕ → ℕ → ℝ} (h : psd n fun a b => (if a = b then 1 else 0)-m a b) (y : ℕ → ℝ) : ∑ a ∈ range n, ∑ b ∈ range n, y a*y b*m a b ≤ ∑ a ∈ range n, y a^2 := by
  rw [← sub_nonneg, ← sum_sub_distrib]; refine (h y).trans_eq (scg fun a k => ?_)
  --> a : ℕ;  k : a < n
  --> ⊢ ∑ j ∈ range n, y a * (fun a b => (if a = b then 1 else 0) - m a b) a j * y j = y a ^ 2 - ∑ b ∈ range n, y a * y b * m a b
  simp [mul_right_comm _ _ (y _), mul_sub, sub_mul, k, pow_two]
lemma shells (g) : ∃ l : ℕ → ℝ, ∀ (X : Cf), (∀ i j, i ≠ j → X i ≠ X j) → ∀ (p : ℝ) (Y : ℕ → ℕ → ℝ), (∑ i, ∑ s ∈ range 2, ∑ k ∈ range nsh, Uk g k (sig s (X i))-(JJ g-18*(BB+2*bb-2*(rz 0+rz 1))))*p^2 ≤
    (∑ i, ∑ j ∈ Iio i, 1/‖X i-X j‖)*p^2+∑ s ∈ range 2, (Half nf (fun a x => fF a (io g s x)) l X p (Y s)+(∑ k ∈ range nf, Y s k^2)/2) := by
  choose l h using shell g
  --> l : ℕ → ℕ → ℝ
  refine ⟨fun a => ∑ k ∈ range nk, l k a, fun X n p Y => le_trans (le_of_eq ?_) ((sle (n := nsh) fun k _ => h k X p Y).trans ?_)⟩
  --> X : Cf;  n : ∀ (i j : Fin 18), i ≠ j → X i ≠ X j;  p : ℝ;  Y : ℕ → ℕ → ℝ
  --> ⊢ … = ∑ i ∈ range nsh, (∑ i_1, ∑ s ∈ range 2, Uk g i (sig s (X i_1)) - (Jk g i / Ck i / 2 - if i < nmk then 18 * ck i * rz 5 else 0)) * p ^ 2
  · rw [← sum_mul, sum_sub_distrib, JJ, add_sub_cancel_right, sum_comm (s := range nsh)]; /-> ⊢ (… - ∑ k ∈ range nsh, (Jk g k / Ck k / 2 - if k < nmk then 18 * ck k * rz 5 else 0)) * p ^ 2 = (∑ y, ∑ x ∈ range nsh, ∑ s ∈ range 2, Uk g x (sig s (X y)) - ∑ x ∈ range nsh, (Jk g x / Ck x / 2 - if x < nmk then 18 * ck x * rz 5 else 0)) * p ^ 2 -/ swp nsh 2
  --> X : Cf;  n : ∀ (i j : Fin 18), i ≠ j → X i ≠ X j;  p : ℝ;  Y : ℕ → ℕ → ℝ  ⊢ (long)
  rw [sum_add_distrib, site fSz.1, ← sum_mul, sum_comm, sum_comm (s := range nk)]
  --> ⊢ (∑ y, ∑ x ∈ range nsh, ∑ j < y, ck x * G (al x) (X j) (X y)) * p ^ 2 + ∑ y ∈ range 2, ∑ x ∈ range nk, (p * ∑ a ∈ range nf, Y y a * ((∑ i, ∫ (z : Space), aF x a z * G (2 * al x) (io g y (X i)) z) - l x a) + (∑ a ∈ range nf, ∑ b ∈ range nf, Y y a * Y y b * (Gk x a b / Ck x)) / 2) ≤ … + ∑ s ∈ range 2, (Half nf (fun a x => fF a (io g s x)) (fun a => ∑ k ∈ range nk, l k a) X p (Y s) + (∑ k ∈ range nf, Y s k ^ 2) / 2)
  gcongr (∑ i, ?_)*_+∑ s ∈ _, ?_ with i _ s
  --> i : Fin 18;  a✝ : i ∈ univ
  --> ⊢ ∑ x ∈ range nsh, ∑ j < i, ck x * G (al x) (X j) (X i) ≤ ∑ j < i, 1 / ‖X i - X j‖
  · rw [sum_comm]; /-> ⊢ ∑ y < i, ∑ x ∈ range nsh, ck x * G (al x) (X y) (X i) ≤ ∑ j < i, 1 / ‖X i - X j‖ -/ exact sum_le_sum fun j k => rad4 (n _ _ (mem_Iio.1 k).ne')
  --> s : ℕ;  a✝ : s ∈ range 2
  --> ⊢ ∑ x ∈ range nk, (p * ∑ a ∈ range nf, Y s a * ((∑ i, ∫ (z : Space), aF x a z * G (2 * al x) (io g s (X i)) z) - l x a) + (∑ a ∈ range nf, ∑ b ∈ range nf, Y s a * Y s b * (Gk x a b / Ck x)) / 2) ≤ … + (∑ k ∈ range nf, Y s k ^ 2) / 2
  rw [sum_add_distrib, ← mul_sum, ← sum_div]; swp nk nf; simp only [← mul_sum]
  --> ⊢ p * ∑ x ∈ range nf, Y s x * ∑ i ∈ range nk, ((∑ i_1, ∫ (z : Space), aF i x z * G (2 * al i) (io g s (X i_1)) z) - l i x) + (∑ x ∈ range nf, ∑ x_1 ∈ range nf, Y s x * Y s x_1 * ∑ i ∈ range nk, Gk i x x_1 / Ck i) / 2 ≤ …
  grw [psd1 fGram (Y s)]; apply le_of_eq; congr 1
  --> ⊢ p * ∑ x ∈ range nf, Y s x * ∑ i ∈ range nk, ((∑ i_1, ∫ (z : Space), aF i x z * G (2 * al i) (io g s (X i_1)) z) - l i x) = Half nf (fun a x => fF a (io g s x)) (fun a => ∑ k ∈ range nk, l k a) X p (Y s)
  rw [mul_sum]; refine scg fun a _ => ?_
  --> a : ℕ;  x✝ : a < nf
  --> ⊢ p * (Y s a * ∑ i ∈ range nk, ((∑ i_1, ∫ (z : Space), aF i a z * G (2 * al i) (io g s (X i_1)) z) - l i a)) = Y s a * ((∑ i, (fun a x => fF a (io g s x)) a (X i) - (fun a => ∑ k ∈ range nk, l k a) a) * p)
  rw [sum_sub_distrib, sum_comm]; simp only [conv]; /-> ⊢ p * (Y s a * (∑ x, fF a (io g s (X x)) - ∑ x ∈ range nk, l x a)) = Y s a * ((∑ x, fF a (io g s (X x)) - ∑ x ∈ range nk, l x a) * p) -/ ring
lemma contr : Contr nR nf Cm Dm := fun y => by
  --> ⊢ ∑ k ∈ range nf, (∑ m ∈ range nR, Cm k m * y m) ^ 2 + ∑ k ∈ range nR, (∑ m ∈ range nR, Dm k m * y m) ^ 2 ≤ ∑ m ∈ range nR, y m ^ 2
  refine le_trans (le_of_eq ?_) (psd1 fCon y)
  --> ⊢ … = ∑ a ∈ range nR, ∑ b ∈ range nR, y a * y b * (∑ k ∈ range nf, Cm k a * Cm k b + ∑ k ∈ range nR, Dm k a * Dm k b)
  have e n (C : ℕ → ℕ → ℝ) : ∑ k ∈ range n, (∑ m ∈ range nR, C k m*y m)^2 = ∑ a ∈ range nR, ∑ b ∈ range nR, y a*y b*∑ k ∈ range n, C k a*C k b := by
    simp only [pow_two, sum_mul_sum]; rw [sum_comm]; refine scg fun _ _ => ?_
    --> x✝ : x✝¹ < nR
    --> ⊢ ∑ x ∈ range n, ∑ j ∈ range nR, C x x✝¹ * y x✝¹ * (C x j * y j) = ∑ b ∈ range nR, y x✝¹ * y b * ∑ k ∈ range n, C k x✝¹ * C k b
    simp only [mul_sum]; rw [sum_comm]; /-> ⊢ ∑ y_1 ∈ range nR, ∑ x ∈ range n, C x x✝¹ * y x✝¹ * (C x y_1 * y y_1) = ∑ x ∈ range nR, ∑ i ∈ range n, y x✝¹ * y x * (C i x✝¹ * C i x) -/ exact scg fun _ _ => scg fun _ _ => by ring
  simp only [e, mul_add, sum_add_distrib]
def Vg (g o n) (c : ℕ → ℝ) (x) := ∑ j ∈ range n, ∑ s ∈ range 2, c j*G (va (o+j)) (sig s (Nu g (vn (o+j)))) x
lemma Tmp.sum {n} {f : ℕ → Space → ℝ} (h : ∀ i, Tmp (f i)) : Tmp fun x => ∑ i ∈ range n, f i x := by
  rw [← Finset.sum_fn]; /-> ⊢ Tmp (∑ c ∈ range n, f c) -/ exact Finset.sum_induction _ Tmp (fun _ _ => Tmp.add) (.const 0) fun i _ => h i
lemma tva (j C) : Tmp (G (va j) C) := .ga (abs_nonneg _)
lemma tVg (g o n c) : Tmp (Vg g o n c) := .sum fun _ => .sum fun _ => (Tmp.const _).mul (tva ..)
macro_rules | `(tactic| tmp) => `(tactic| first | ap tva | ap tVg)
abbrev Vs (g) := Vg g 0 nS vc
abbrev Vt (g) := Vg g nS nX fun j => vc (nS+j)
def nucs (g : ℕ) : List (ℝ × Space) := [(8, sig 0 (Nu g 0)), (1, sig 0 (Nu g 1)), (8, sig 1 (Nu g 0)), (1, sig 1 (Nu g 1))]
lemma vloc (g x) (h : ∀ c, x ≠ sig (c/2) (Nu g (c%2))) : Vs g x+Vt g x+2*(rz 0+rz 1) ≤ ∑ s ∈ range 2, ∑ k ∈ range nsh, Uk g k (sig s x)-((nucs g).map fun n => n.1/‖x-n.2‖).sum+∑ c ∈ range 4, rE (c%2)*(‖x-sig (c/2) (Nu g (c%2))‖^2)⁻¹ := by
  have q (n) (c a : ℝ) y : (if min n 1 = 0 then c*Real.exp (-a*‖y-Nu g 0‖^2) else 0)+(if min n 1 = 1 then c*Real.exp (-a*‖y-Nu g 1‖^2) else 0) = c*G a (Nu g n) y := by
    cases n <;> simp [G, Nu, vec, nu]
  have e y : RV 0 (‖y-Nu g 0‖^2)+RV 1 (‖y-Nu g 1‖^2) = ∑ k ∈ range nsh, Uk g k y+∑ j ∈ range (nS+nX), -vc j*G (va j) (Nu g (vn j)) y-rz 0-rz 1 := by
    simp only [Uk, ← q]; simp [RV, RS, Se, G, sum_add_distrib, Nu0]; ring
  have n s C : ‖sig s x-C‖ = ‖x-sig s C‖ := by rw [← (isig s).n, sigs]
  have f s := e (sig s x)
  --> f : ∀ (s : ℕ), RV 0 (‖sig s x - Nu g 0‖ ^ 2) + RV 1 (‖sig s x - Nu g 1‖ ^ 2) = ∑ k ∈ range nsh, Uk g k (sig s x) + ∑ j ∈ range (nS + nX), -vc j * G (va j) (Nu g (vn j)) (sig s x) - rz 0 - rz 1
  simp only [n, Gsig, sum_range_add, neg_mul, sum_neg_distrib] at f
  --> f : ∀ (s : ℕ), RV 0 (‖x - sig s (Nu g 0)‖ ^ 2) + RV 1 (‖x - sig s (Nu g 1)‖ ^ 2) = ∑ k ∈ range nsh, Uk g k (sig s x) + -(∑ x_1 ∈ range nS, vc x_1 * G (va x_1) (sig s (Nu g (vn x_1))) x + ∑ x_1 ∈ range nX, vc (nS + x_1) * G (va (nS + x_1)) (sig s (Nu g (vn (nS + x_1)))) x) - rz 0 - rz 1
  have r c := rad0 (w := c%2) (by omega) (h c)
  --> r : ∀ (c : ℕ), rZ (c % 2) / ‖x - sig (c / 2) (Nu g (c % 2))‖ ≤ RV (c % 2) (‖x - sig (c / 2) (Nu g (c % 2))‖ ^ 2) + rE (c % 2) / ‖x - sig (c / 2) (Nu g (c % 2))‖ ^ 2
  have r0 := r 0; have r1 := r 1; have r2 := r 2; have r3 := r 3
  --> r0 : rZ (0 % 2) / ‖x - sig (0 / 2) (Nu g (0 % 2))‖ ≤ RV (0 % 2) (‖x - sig (0 / 2) (Nu g (0 % 2))‖ ^ 2) + rE (0 % 2) / ‖x - sig (0 / 2) (Nu g (0 % 2))‖ ^ 2
  --> r1 : rZ (1 % 2) / ‖x - sig (1 / 2) (Nu g (1 % 2))‖ ≤ RV (1 % 2) (‖x - sig (1 / 2) (Nu g (1 % 2))‖ ^ 2) + rE (1 % 2) / ‖x - sig (1 / 2) (Nu g (1 % 2))‖ ^ 2
  --> r2 : rZ (2 % 2) / ‖x - sig (2 / 2) (Nu g (2 % 2))‖ ≤ RV (2 % 2) (‖x - sig (2 / 2) (Nu g (2 % 2))‖ ^ 2) + rE (2 % 2) / ‖x - sig (2 / 2) (Nu g (2 % 2))‖ ^ 2
  --> r3 : rZ (3 % 2) / ‖x - sig (3 / 2) (Nu g (3 % 2))‖ ≤ RV (3 % 2) (‖x - sig (3 / 2) (Nu g (3 % 2))‖ ^ 2) + rE (3 % 2) / ‖x - sig (3 / 2) (Nu g (3 % 2))‖ ^ 2
  simp only [Vg, nucs, sum_range_succ, sum_range_zero, zero_add, sum_add_distrib, List.map, List.sum_cons, List.sum_nil, Nat.reduceDiv, Nat.reduceMod, rZ, if_true, one_ne_zero, if_false] at r0 r1 r2 r3 ⊢
  --> r0 : 8 / ‖x - sig 0 (Nu g 0)‖ ≤ RV 0 (‖x - sig 0 (Nu g 0)‖ ^ 2) + rE 0 / ‖x - sig 0 (Nu g 0)‖ ^ 2
  --> r1 : 1 / ‖x - sig 0 (Nu g 1)‖ ≤ RV 1 (‖x - sig 0 (Nu g 1)‖ ^ 2) + rE 1 / ‖x - sig 0 (Nu g 1)‖ ^ 2
  --> r2 : 8 / ‖x - sig 1 (Nu g 0)‖ ≤ RV 0 (‖x - sig 1 (Nu g 0)‖ ^ 2) + rE 0 / ‖x - sig 1 (Nu g 0)‖ ^ 2
  --> r3 : 1 / ‖x - sig 1 (Nu g 1)‖ ≤ RV 1 (‖x - sig 1 (Nu g 1)‖ ^ 2) + rE 1 / ‖x - sig 1 (Nu g 1)‖ ^ 2
  --> ⊢ (long)
  linear_combination r0+r1+r2+r3+f 0+f 1
lemma pot (g) : ∃ l : ℕ → ℝ, ∀ (X : Cf), (∀ i j, i ≠ j → X i ≠ X j) → (∀ i c, X i ≠ sig (c/2) (Nu g (c%2))) → ∀ (p : ℝ) (Y : ℕ → ℕ → ℝ), (∑ i, (Vs g (X i)+Vt g (X i)+(BB+2*bb))-JJ g)*p^2 ≤
    (potential (nucs g) X+∑ c ∈ range 4, rE (c%2)*∑ i, (‖X i-sig (c/2) (Nu g (c%2))‖^2)⁻¹)*p^2+∑ s ∈ range 2, (Half nf (fun a x => fF a (io g s x)) l X p (Y s)+(∑ k ∈ range nf, Y s k^2)/2) := by
  obtain ⟨l,h⟩ := shells g
  --> l : ℕ → ℝ
  --> h : ∀ (X : Cf), (∀ (i j : Fin 18), i ≠ j → X i ≠ X j) → ∀ (p : ℝ) (Y : ℕ → ℕ → ℝ), (∑ i, ∑ s ∈ range 2, ∑ k ∈ range nsh, Uk g k (sig s (X i)) - (JJ g - 18 * (BB + 2 * bb - 2 * (rz 0 + rz 1)))) * p ^ 2 ≤ (∑ i, ∑ j < i, 1 / ‖X i - X j‖) * p ^ 2 + ∑ s ∈ range 2, (Half nf (fun a x => fF a (io g s x)) l X p (Y s) + (∑ k ∈ range nf, Y s k ^ 2) / 2)
  refine ⟨l, fun X a b p Y => ?_⟩
  --> X : Cf;  a : ∀ (i j : Fin 18), i ≠ j → X i ≠ X j
  --> b : ∀ (i : Fin 18) (c : ℕ), X i ≠ sig (c / 2) (Nu g (c % 2));  p : ℝ;  Y : ℕ → ℕ → ℝ
  have e := h X a p Y
  --> e : (∑ i, ∑ s ∈ range 2, ∑ k ∈ range nsh, Uk g k (sig s (X i)) - (JJ g - 18 * (BB + 2 * bb - 2 * (rz 0 + rz 1)))) * p ^ 2 ≤ (∑ i, ∑ j < i, 1 / ‖X i - X j‖) * p ^ 2 + ∑ s ∈ range 2, (Half nf (fun a x => fF a (io g s x)) l X p (Y s) + (∑ k ∈ range nf, Y s k ^ 2) / 2)
  have := sum_le_sum fun i (_ : i ∈ univ) => vloc g _ (b i)
  --> this : ∑ i, (Vs g (X i) + Vt g (X i) + 2 * (rz 0 + rz 1)) ≤ ∑ i, (∑ s ∈ range 2, ∑ k ∈ range nsh, Uk g k (sig s (X i)) - (List.map (fun n => n.1 / ‖X i - n.2‖) (nucs g)).sum + ∑ c ∈ range 4, rE (c % 2) * (‖X i - sig (c / 2) (Nu g (c % 2))‖ ^ 2)⁻¹)
  simp only [potential, sum_add_distrib, sum_sub_distrib, sum_const, card_fin, sum_comm (s := univ) (t := range 4), ← mul_sum _ _ (rE _), nsmul_eq_mul] at this e ⊢
  --> this : ∑ x, Vs g (X x) + ∑ x, Vt g (X x) + ↑18 * (2 * (rz 0 + rz 1)) ≤ ∑ x, ∑ s ∈ range 2, ∑ k ∈ range nsh, Uk g k (sig s (X x)) - ∑ x, (List.map (fun n => n.1 / ‖X x - n.2‖) (nucs g)).sum + ∑ x ∈ range 4, rE (x % 2) * ∑ i, (‖X i - sig (x / 2) (Nu g (x % 2))‖ ^ 2)⁻¹
  --> e : … ≤ … + (∑ x ∈ range 2, Half nf (fun a x_1 => fF a (io g x x_1)) l X p (Y x) + ∑ x ∈ range 2, (∑ k ∈ range nf, Y x k ^ 2) / 2)
  --> ⊢ (∑ x, Vs g (X x) + ∑ x, Vt g (X x) + (↑18 * BB + ↑18 * (2 * bb)) - JJ g) * p ^ 2 ≤ (∑ x, ∑ j < x, 1 / ‖X x - X j‖ - ∑ x, (List.map (fun n => n.1 / ‖X x - n.2‖) (nucs g)).sum + …) * p ^ 2 + (∑ x ∈ range 2, Half nf (fun a x_1 => fF a (io g x x_1)) l X p (Y x) + ∑ x ∈ range 2, (∑ k ∈ range nf, Y x k ^ 2) / 2)
  linear_combination e+p^2*this
end
section
open Numerics
variable [HF]
def pF (a x) := ∑ j ∈ range (nr a), Pol (rD (r0 a+j)) (lc (r0 a+j)) x*G (fe (rs (r0 a+j))) OO x
lemma dpF (a) : Dec (pF a) := by unfold pF; /-> ⊢ Dec fun x => ∑ j ∈ range (nr a), Pol (rD (r0 a + j)) (lc (r0 a + j)) x * G (fe (rs (r0 a + j))) OO x -/ dec
def uv (s m x) := ∑ a ∈ range nP, UV s m a*pF a x
lemma duv (s m) : Dec (uv s m) := by have := dpF; unfold uv; /-> this : ∀ (a : ℕ), Dec (pF a)  ⊢ Dec fun x => ∑ a ∈ range nP, UV s m a * pF a x -/ dec
macro_rules | `(tactic| dec0) => `(tactic| first | ap dpF | ap duv | ap dfF)
lemma Pite {D E} (h : E ≤ D) (c : ℕ → ℝ) (x) : Pol D (fun u => if u < nm E then c u else 0) x = Pol E c x := by
  simp only [Pol, ite_mul, zero_mul, site (nmm h)]
lemma Pif (D) (p) [Decidable p] (c : ℕ → ℝ) (x) : Pol D (fun u => if p then c u else 0) x = if p then Pol D c x else 0 := by split_ifs <;> simp [Pol]
lemma pden {a n D} (h : ∀ j < nr a, rs (r0 a+j) < n ∧ rD (r0 a+j) ≤ D) (x) : pF a x = Fn n D fe (den a) x := by
  unfold Fn den; simp only [Psum, sum_mul, ite_and, Pif]; rw [sum_comm]
  --> ⊢ pF a x = ∑ y ∈ range (nr a), ∑ x_1 ∈ range n, (if rs (r0 a + y) = x_1 then Pol D (fun u => if u < nm (rD (r0 a + y)) then lc (r0 a + y) u else 0) x else 0) * G (fe x_1) OO x
  exact scg fun j k => by simp [(h j k).1, Pite (h j k).2]
lemma pdn {a} (h : a < nP) (x) : pF a x = Fn nve DL fe (dn a) x :=
  pden (fun j k => ⟨(fPr a h j k).1, (fPr a h j k).2.trans (by split_ifs; rfl; exact fSz.2.2.1)⟩) x
lemma ipFn {n D} (h : D ≤ 13) (c e) : ip (Fn n D fe c) (Fn n D fe e) = ∑ i ∈ range n, ∑ u ∈ range (nm D), c i u*∑ j ∈ range n, ∑ v ∈ range (nm D), e j v*(AA (ml u v)*PW i j (dg u+dg v)) := by
  have := (IFF (n := n) (a := fe) (W := fun _ => 1) (m := fun i j u => AA u*PW i j (dg u)) h (fun i _ j _ u => by
    --> i : ℕ;  x✝¹ : i < n;  j : ℕ;  x✝ : j < n;  u : ℕ
    --> ⊢ (Dec fun x => 1 * (mo u x * G (fe i + fe j) OO x)) ∧ ∫ (x : Space), 1 * (mo u x * G (fe i + fe j) OO x) = AA u * PW i j (dg u)
    have := add_pos (fep i) (fep j)
    --> this : 0 < fe i + fe j
    exact ⟨by dec, by simp only [one_mul, IAA this, PW]⟩) c e).2
  --> this : ∫ (x : Space), 1 * (Fn n D fe c x * Fn n D fe e x) = ∑ i ∈ range n, ∑ u ∈ range (nm D), c i u * ∑ j ∈ range n, ∑ v ∈ range (nm D), e j v * (AA (ml u v) * PW i j (dg (ml u v)))
  simp only [one_mul] at this
  --> this : ∫ (x : Space), Fn n D fe c x * Fn n D fe e x = …
  rw [ip, this]; congr! 6 with i _ u a j _ v b; /-> i : ℕ;  a✝¹ : i ∈ range n;  u : ℕ;  a : u ∈ range (nm D);  j : ℕ;  a✝ : j ∈ range n;  v : ℕ;  b : v ∈ range (nm D)  ⊢ AA (ml u v) * PW i j (dg (ml u v)) = AA (ml u v) * PW i j (dg u + dg v) -/ rw [(mls (mem_range.1 a) (mem_range.1 b) h h).2.1]
lemma ipuv (s t n m) : ip (uv s n) (uv t m) = UU s t n m := by
  simp only [ip, uv, sum_mul_sum, mul_mul_mul_comm (UV ..) (pF ..)]; ilin
  --> ⊢ ∑ x ∈ range nP, ∑ x_1 ∈ range nP, UV s n x * UV t m x_1 * ∫ (a : Space), pF x a * pF x_1 a = UU s t n m
  simp only [UU, UH, mul_sum, mul_assoc]; refine scg fun a h => scg fun b k => ?_
  --> a : ℕ;  h : a < nP;  b : ℕ;  k : b < nP
  --> ⊢ UV s n a * (UV t m b * ∫ (a_1 : Space), pF a a_1 * pF b a_1) = UV s n a * (UV t m b * PP a b)
  simp only [pdn h, pdn k]; congr 2; /-> ⊢ ∫ (a_1 : Space), Fn nve DL fe (dn a) a_1 * Fn nve DL fe (dn b) a_1 = PP a b -/ exact ipFn DL13 _ _
lemma Fabe {a b} (h : a < nP) (k : b < nP) (x) : Fn ng DL gf (Fab a b) x = ∑ k ∈ range nf, (∑ m ∈ range nR, Cm k m*(UV 1 m a*UV 0 m b-UV 0 m a*UV 1 m b))*fF k x := by
  have q a i : Fn ng DL gf (fun e v => F1 a e v i) x = ∑ k ∈ range nf, TT a i k*fF k x := by
    simp only [fF, Fn, mul_sum, ← mul_assoc, ← Pmul]; rw [sum_comm]; refine scg fun e h => ?_
    --> e : ℕ;  h : e < ng
    --> ⊢ Pol DL (fun v => F1 a e v i) x * G (gf e) OO x = ∑ x_1 ∈ range nf, Pol DL (fun u => TT a i x_1 * Ff e u x_1) x * G (gf e) OO x
    rw [← sum_mul, ← Psum]; congr 1; refine Pcg fun v k => ?_
    --> v : ℕ;  k : v < nm DL  ⊢ F1 a e v i = ∑ i_1 ∈ range nf, TT a i i_1 * Ff e v i_1
    obtain ⟨p,q⟩ := fFz e h v k
    --> p : flo v + fln v ≤ nf;  q : ∀ a < nf, flo v ≤ a ∧ a < flo v + fln v ∨ Ff e v a = 0
    rw [rsum p fun i l => (q i l).imp_right fun z => by simp [z]]; /-> ⊢ F1 a e v i = ∑ i_1 ∈ range (fln v), TT a i (flo v + i_1) * Ff e v (flo v + i_1) -/ exact scg fun _ _ => mul_comm _ _
  unfold Fab; by_cases h : a < nv <;> by_cases k : b < nv <;> simp [h, k, UV]
  --> h : a < nv;  k : b < nv  ⊢ Fn ng DL gf (fun e v => 0) x = 0
  · simp [Fn, Pol]
  --> h : a < nv;  k : ¬b < nv
  --> ⊢ Fn ng DL gf (fun e v => F1 a e v (b - nv)) x = ∑ x_1 ∈ range nf, (∑ x ∈ range nR, Cm x_1 x * (Vd x a * Ud x (b - nv))) * fF x_1 x
  · exact q _ _
  --> h : ¬a < nv;  k : b < nv
  --> ⊢ Fn ng DL gf (fun e v => -F1 b e v (a - nv)) x = -∑ x_1 ∈ range nf, (∑ x ∈ range nR, Cm x_1 x * (Ud x (a - nv) * Vd x b)) * fF x_1 x
  · trans -Fn ng DL gf (fun e v => F1 b e v (a-nv)) x
    --> ⊢ Fn ng DL gf (fun e v => -F1 b e v (a - nv)) x = -Fn ng DL gf (fun e v => F1 b e v (a - nv)) x
    · simp [Fn, Pol]
    --> ⊢ -Fn ng DL gf (fun e v => F1 b e v (a - nv)) x = …
    simp only [q, TT, CT, VU, mul_comm (Ud ..)]
  --> h : ¬a < nv;  k : ¬b < nv  ⊢ Fn ng DL gf (fun e v => 0) x = 0
  · simp [Fn, Pol]
def gF (a x) := ∑ b ∈ range nP, (∑ k ∈ range nf, (∑ m ∈ range nR, Cm k m*(UV 1 m a*UV 0 m b-UV 0 m a*UV 1 m b))*(fF k x*pF b x)+MM a b*pF b x)
lemma dgF (a) : Dec (gF a) := by unfold gF; /-> ⊢ Dec fun x => ∑ b ∈ range nP, (∑ k ∈ range nf, (∑ m ∈ range nR, Cm k m * (UV 1 m a * UV 0 m b - UV 0 m a * UV 1 m b)) * (fF k x * pF b x) + MM a b * pF b x) -/ dec
def dot (n) (x f : ℕ → ℝ) := ∑ i ∈ range n, x i*f i
lemma dot_add (n x) (f g : ℕ → ℝ) : dot n x (fun i => f i+g i) = dot n x f+dot n x g := by simp only [dot, mul_add, sum_add_distrib]
lemma dot_sub (n x) (f g : ℕ → ℝ) : dot n x (fun i => f i-g i) = dot n x f-dot n x g := by simp only [dot, mul_sub, sum_sub_distrib]
lemma dot_mul (n x c) (f : ℕ → ℝ) : dot n x (fun i => c*f i) = c*dot n x f := by simp only [dot, mul_sum, mul_left_comm]
lemma dot_mul' (n x c) (f : ℕ → ℝ) : dot n x (fun i => f i*c) = dot n x f*c := by simp only [dot, sum_mul, mul_assoc]
lemma dot_sum (n x m) (f : ℕ → ℕ → ℝ) : dot n x (fun i => ∑ j ∈ range m, f i j) = ∑ j ∈ range m, dot n x (f · j) := by simp only [dot, mul_sum]; /-> ⊢ ∑ x_1 ∈ range n, ∑ i ∈ range m, x x_1 * f x_1 i = ∑ j ∈ range m, ∑ x_1 ∈ range n, x x_1 * f x_1 j -/ exact sum_comm
lemma dot_comm (n x m y) (f : ℕ → ℕ → ℝ) : dot n x (fun i => dot m y fun j => f i j) = dot m y fun j => dot n x (f · j) := (dot_sum ..).trans (scg fun _ _ => dot_mul ..)
lemma Nqe {φ} (d : Dec φ) : (Nq nR nf Cm Dm (uv 0) (uv 1) fF fun a b => ip a φ*ip b φ) = ∑ a ∈ range nP, ip (pF a) φ*ip (gF a) φ := by
  let s a := ip (pF a) φ
  let t k a := ip (fun x => fF k x*pF a x) φ
  have e1 i m : ip (uv i m) φ = dot nP s (UV i m) := by
    simp only [ip, uv, sum_mul, mul_assoc]; ilin; /-> ⊢ ∑ x ∈ range nP, UV i m x * ∫ (a : Space), pF x a * φ a = dot nP s (UV i m) -/ exact scg fun _ _ => mul_comm _ _
  have e2 k i m : ip (fun x => fF k x*uv i m x) φ = dot nP (t k) (UV i m) := by
    simp only [ip, uv, sum_mul, mul_sum, mul_left_comm (fF ..), mul_assoc (UV ..)]; ilin; /-> ⊢ ∑ x ∈ range nP, UV i m x * ∫ (a : Space), fF k a * pF x a * φ a = dot nP (t k) (UV i m) -/ exact scg fun _ _ => mul_comm _ _
  have e3 a : ip (gF a) φ = ∑ k ∈ range nf, dot nP (t k) (fun b => ∑ m ∈ range nR, Cm k m*(UV 1 m a*UV 0 m b-UV 0 m a*UV 1 m b))+dot nP s fun b => MM a b := by
    simp only [ip, gF, sum_mul _ _ (φ _), add_mul, mul_assoc (MM ..), mul_assoc (Finset.sum ..)]; ilin
    --> ⊢ ∑ x ∈ range nP, ((∑ x_1 ∈ range nf, (∑ m ∈ range nR, Cm x_1 m * (UV 1 m a * UV 0 m x - UV 0 m a * UV 1 m x)) * ∫ (a : Space), fF x_1 a * pF x a * φ a) + MM a x * ∫ (a : Space), pF x a * φ a) = …
    rw [sum_add_distrib, sum_comm]; simp only [dot, mul_comm (t ..), mul_comm (s _)]; /-> ⊢ (∑ y ∈ range nf, ∑ x ∈ range nP, (∑ m ∈ range nR, Cm y m * …) * ∫ (a : Space), fF y a * pF x a * φ a) + ∑ x ∈ range nP, … = ∑ k ∈ range nf, ∑ x ∈ range nP, (∑ m ∈ range nR, Cm k m * (UV 1 m a * UV 0 m x - UV 0 m a * UV 1 m x)) * t k x + ∑ x ∈ range nP, MM a x * s x -/ rfl
  change _ = dot nP s _
  --> ⊢ (Nq nR nf Cm Dm (uv 0) (uv 1) fF fun a b => ip a φ * ip b φ) = dot nP s fun i => ip (gF i) φ
  simp only [Nq, xy, e1, e2, e3, ipuv, MM, M1, dot_add, dot_sum, dot_sub, dot_mul, dot_mul']
  rw [add_assoc]; congr 1
  --> ⊢ ∑ x ∈ range nf, ∑ x_1 ∈ range nR, Cm x x_1 * (dot nP (t x) (UV 0 x_1) * dot nP s (UV 1 x_1) - dot nP (t x) (UV 1 x_1) * dot nP s (UV 0 x_1)) = ∑ x ∈ range nf, ∑ x_1 ∈ range nR, Cm x x_1 * (dot nP s (UV 1 x_1) * dot nP (t x) (UV 0 x_1) - dot nP s (UV 0 x_1) * dot nP (t x) (UV 1 x_1))
  · exact scg fun _ _ => scg fun _ _ => by ring
  simp only [s2, ← sum_add_distrib]; refine scg fun n h => ?_
  --> n : ℕ;  h : n < nR  ⊢ (long)
  conv_lhs => rhs; rw [← (sum_ite_eq_of_mem (range nR) n (fun _ => _) (mem_range.2 h) : _ = 3*UU 0 0 n n*_+_)]
  simp only [mul_sum, ← sum_add_distrib]; refine scg fun m _ => ?_
  --> m : ℕ;  x✝ : m < nR  ⊢ (long)
  by_cases e : n = m <;> simp [AM, e] <;> ring
lemma DP7 (a) : DP a ≤ 7 ∧ DL ≤ DQ a ∧ DQ a ≤ 13 := by have := fSz; unfold DQ DP; /-> this : nk ≤ nsh ∧ DL ≤ 7 ∧ Du ≤ DL ∧ 1 ≤ Du  ⊢ (if a < nv then Du else DL) ≤ 7 ∧ DL ≤ (if a < nv then Du else DL) + DL - 1 ∧ (if a < nv then Du else DL) + DL - 1 ≤ 13 -/ split_ifs <;> omega
lemma zze {a} (h : a < nP) (x) : ∑ e ∈ range nve, ∑ c ∈ range ng, Pol (DQ a) (zz a · e c) x*G (fe e+gf c) OO x = ∑ b ∈ range nP, pF b x*Fn ng DL gf (Fab a b) x := by
  trans ∑ b ∈ range nP, Fn nve (DP a) fe (dn b) x*Fn ng DL gf (Fab a b) x
  --> ⊢ … = ∑ b ∈ range nP, Fn nve (DP a) fe (dn b) x * Fn ng DL gf (Fab a b) x
  · simp only [Fn, sum_mul_sum]; swp nP nve; swp nP ng
    --> ⊢ … = ∑ x_1 ∈ range nve, ∑ y ∈ range ng, ∑ x_2 ∈ range nP, Pol (DP a) (dn x_2 x_1) x * G (fe x_1) OO x * (Pol DL (Fab a x_2 y) x * G (gf y) OO x)
    refine scg fun e k => scg fun c _ => ?_
    --> e : ℕ;  k : e < nve;  c : ℕ;  x✝ : c < ng
    --> ⊢ … = ∑ x_1 ∈ range nP, Pol (DP a) (dn x_1 e) x * G (fe e) OO x * (Pol DL (Fab a x_1 c) x * G (gf c) OO x)
    obtain ⟨p,q⟩ := fPz a h e k
    --> p : plo a e + pln a e ≤ nP
    --> q : ∀ b < nP, plo a e ≤ b ∧ b < plo a e + pln a e ∨ a < nv ∧ b < nv ∨ nv ≤ a ∧ nv ≤ b ∨ ∀ j < nr b, rs (r0 b + j) ≠ e
    rw [rsum p fun b l => (q b l).imp_right ?_]
    --> ⊢ … = ∑ i ∈ range (pln a e), Pol (DP a) (dn (plo a e + i) e) x * G (fe e) OO x * (Pol DL (Fab a (plo a e + i) c) x * G (gf c) OO x)
    · simp only [mul_mul_mul_comm (Pol ..) (G ..), GGc, ← sum_mul]; congr 1
      --> ⊢ Pol (DQ a) (fun x => zz a x e c) x = ∑ i ∈ range (pln a e), Pol (DP a) (dn (plo a e + i) e) x * Pol DL (Fab a (plo a e + i) c) x
      simp only [zz, Psum]
      --> ⊢ ∑ i ∈ range (nm (DP a)), Pol (DQ a) (fun u => if dv u i < n1 then ∑ j ∈ range (pln a e), dn (plo a e + j) e i * Fab a (plo a e + j) c (dv u i) else 0) x = …
      refine (scg fun u l => Pdv l (DP7 a).1 fSz.2.1 (fun v => ∑ j ∈ range (pln a e), dn (plo a e+j) e u*Fab a (plo a e+j) c v) x).trans ?_
      --> ⊢ ∑ i ∈ range (nm (DP a)), mo i x * Pol DL (fun v => ∑ j ∈ range (pln a e), dn (plo a e + j) e i * Fab a (plo a e + j) c v) x = …
      simp only [Psum, Pmul, mul_sum]; rw [sum_comm]; refine scg fun j _ => ?_
      --> j : ℕ;  x✝ : j < pln a e
      --> ⊢ ∑ x_1 ∈ range (nm (DP a)), mo x_1 x * (dn (plo a e + j) e x_1 * Pol DL (Fab a (plo a e + j) c) x) = Pol (DP a) (dn (plo a e + j) e) x * Pol DL (Fab a (plo a e + j) c) x
      symm; rw [Pol, sum_mul]; /-> ⊢ ∑ i ∈ range (nm (DP a)), dn (plo a e + j) e i * mo i x * Pol DL (Fab a (plo a e + j) c) x = … -/ exact scg fun _ _ => by ring
    --> b : ℕ;  l : b < nP
    --> ⊢ (a < nv ∧ b < nv ∨ nv ≤ a ∧ nv ≤ b ∨ ∀ j < nr b, rs (r0 b + j) ≠ e) → Pol (DP a) (dn b e) x * G (fe e) OO x * (Pol DL (Fab a b c) x * G (gf c) OO x) = 0
    rintro (⟨u,v⟩|⟨u,v⟩|u)
    --> u : a < nv;  v : b < nv
    · simp [Pol, Fab, u, v]
    --> u : nv ≤ a;  v : nv ≤ b
    · simp [Pol, Fab, u.not_gt, v.not_gt]
    --> u : ∀ j < nr b, rs (r0 b + j) ≠ e
    · have this v : dn b e v = 0 := sz fun j l => by simp [u j l]
      simp [Pol, this]
  --> ⊢ ∑ b ∈ range nP, Fn nve (DP a) fe (dn b) x * Fn ng DL gf (Fab a b) x = …
  refine scg fun b k => ?_
  --> b : ℕ;  k : b < nP
  --> ⊢ Fn nve (DP a) fe (dn b) x * Fn ng DL gf (Fab a b) x = pF b x * Fn ng DL gf (Fab a b) x
  unfold DP; split_ifs with u; swap; /-> u : ¬a < nv  ⊢ Fn nve DL fe (dn b) x * Fn ng DL gf (Fab a b) x = pF b x * Fn ng DL gf (Fab a b) x -/ rw [pdn k]
  --> u : a < nv  ⊢ Fn nve Du fe (dn b) x * Fn ng DL gf (Fab a b) x = pF b x * Fn ng DL gf (Fab a b) x
  by_cases v : b < nv
  --> v : b < nv
  · simp [Fn, Pol, Fab, u, v]
  --> v : ¬b < nv
  rw [pden (fPr b k), if_neg v]; /-> ⊢ Fn nve Du fe (dn b) x * Fn ng DL gf (Fab a b) x = Fn nve Du fe (den b) x * Fn ng DL gf (Fab a b) x -/ rfl
lemma csi {f φ : Space → ℝ} (d : Dec f) (e : Dec φ) : |ip f φ| ≤ √(ip f f)*√(ip φ φ) := by
  rw [← Real.sqrt_mul (ip0 _)]; apply Real.abs_le_sqrt
  --> ⊢ ip f φ ^ 2 ≤ ip f f * ip φ φ
  have := discrim_le_zero (a := ip f f) (b := 2*ip f φ) (c := ip φ φ) fun t => by
    --> t : ℝ  ⊢ 0 ≤ ip f f * (t * t) + 2 * ip f φ * t + ip φ φ
    have : 0 ≤ ∫ x, t^2*(f x*f x)+2*t*(f x*φ x)+φ x*φ x := integral_nonneg fun x => (sq_nonneg (t*f x+φ x)).trans_eq (by ring)
    ilin at this; unfold ip; /-> this : 0 ≤ ((t ^ 2 * ∫ (a : Space), f a * f a) + 2 * t * ∫ (a : Space), f a * φ a) + ∫ (x : Space), φ x * φ x  ⊢ 0 ≤ (∫ (x : Space), f x * f x) * (t * t) + (2 * ∫ (x : Space), f x * φ x) * t + ∫ (x : Space), φ x * φ x -/ linarith
  --> this : discrim (ip f f) (2 * ip f φ) (ip φ φ) ≤ 0
  unfold discrim at this; /-> this : (2 * ip f φ) ^ 2 - 4 * ip f f * ip φ φ ≤ 0 -/ linarith
def dev (w e c x) := mo w x*(G (fe e+gf c) OO x-∑ f ∈ range nfe, fit f e c*G (fe f) OO x)
lemma ddev (w e c) : Dec (dev w e c) := by have := add_pos (fep e) (gfp c); unfold dev; /-> this : 0 < fe e + gf c  ⊢ Dec fun x => mo w x * (G (fe e + gf c) OO x - ∑ f ∈ range nfe, fit f e c * G (fe f) OO x) -/ dec
lemma ndev {w D} (h : w < nm D) (k : D ≤ 13) (e c) : √(ip (dev w e c) (dev w e c)) = er w e c := by
  obtain ⟨a,b,-⟩ := mls h h k k
  --> a : ∀ (x : Space), mo (ml w w) x = mo w x * mo w x;  b : dg (ml w w) = dg w + dg w
  have p := add_pos (fep e) (gfp c)
  --> p : 0 < fe e + gf c
  have q f := add_pos p (fep f)
  --> q : ∀ (f : ℕ), 0 < fe e + gf c + fe f
  have r f h := add_pos (fep f) (fep h)
  --> r : ∀ (f h : ℕ), 0 < fe f + fe h
  rw [er, ef, ← b]; congr 1
  --> ⊢ ip (dev w e c) (dev w e c) = AA (ml w w) * (pw (fe e + gf c + (fe e + gf c)) (dg (ml w w)) - 2 * ∑ f ∈ range nfe, fit f e c * pw (fe e + gf c + fe f) (dg (ml w w)) + ∑ f ∈ range nfe, fit f e c * ∑ h ∈ range nfe, fit h e c * PW f h (dg (ml w w)))
  rw [ip, icg (g := fun x => mo (ml w w) x*G (fe e+gf c+(fe e+gf c)) OO x-2*∑ f ∈ range nfe, fit f e c*(mo (ml w w) x*G (fe e+gf c+fe f) OO x)+∑ f ∈ range nfe, fit f e c*∑ h ∈ range nfe, fit h e c*(mo (ml w w) x*G (fe f+fe h) OO x))]
  --> ⊢ ∫ (x : Space), mo (ml w w) x * G (fe e + gf c + (fe e + gf c)) OO x - 2 * ∑ f ∈ range nfe, fit f e c * (mo (ml w w) x * G (fe e + gf c + fe f) OO x) + ∑ f ∈ range nfe, fit f e c * ∑ h ∈ range nfe, fit h e c * (mo (ml w w) x * G (fe f + fe h) OO x) ∂volume = …
  · ilin; simp only [IAA (add_pos p p), IAA (q _), IAA (r _ _), PW, mul_left_comm _ (AA _), ← mul_sum]; /-> ⊢ AA (ml w w) * … - AA (ml w w) * (2 * ∑ i ∈ range nfe, fit i e c * pw (fe e + gf c + fe i) (dg (ml w w))) + AA (ml w w) * ∑ i ∈ range nfe, fit i e c * ∑ i_1 ∈ range nfe, fit i_1 e c * pw (fe i + fe i_1) (dg (ml w w)) = AA (ml w w) * (pw (fe e + gf c + (fe e + gf c)) (dg (ml w w)) - … + ∑ f ∈ range nfe, fit f e c * ∑ h ∈ range nfe, fit h e c * pw (fe f + fe h) (dg (ml w w))) -/ ring
  --> ⊢ ∀ (x : Space), dev w e c x * dev w e c x = mo (ml w w) x * G (fe e + gf c + (fe e + gf c)) OO x - 2 * ∑ f ∈ range nfe, fit f e c * (mo (ml w w) x * G (fe e + gf c + fe f) OO x) + ∑ f ∈ range nfe, fit f e c * ∑ h ∈ range nfe, fit h e c * (mo (ml w w) x * G (fe f + fe h) OO x)
  intro x; unfold dev; simp only [← GGc, mul_left_comm (fit ..) (mo ..), ← mul_sum, mul_left_comm (fit ..) (_*_)]
  --> x : Space  ⊢ (long)
  have : ∑ f ∈ range nfe, fit f e c*∑ h ∈ range nfe, fit h e c*(G (fe f) OO x*G (fe h) OO x) = (∑ f ∈ range nfe, fit f e c*G (fe f) OO x)^2 := by
    rw [pow_two, sum_mul_sum]; simp only [mul_sum]; /-> ⊢ ∑ x_1 ∈ range nfe, ∑ i ∈ range nfe, fit x_1 e c * (fit i e c * (G (fe x_1) OO x * G (fe i) OO x)) = ∑ i ∈ range nfe, ∑ j ∈ range nfe, fit i e c * G (fe i) OO x * (fit j e c * G (fe j) OO x) -/ exact scg fun _ _ => scg fun _ _ => by ring
  rw [this, a]; ring
lemma resid {a φ} (h : a < nP) (d : Dec φ) : |ip (gF a) φ-ip (pF (nP+a)) φ| ≤ res a*√(ip φ φ) := by
  obtain ⟨-,u,v⟩ := DP7 a
  --> u : DL ≤ DQ a;  v : DQ a ≤ 13
  unfold res; extract_lets z y Z
  --> z : ℕ → ℕ → ℕ → ℝ;  y : ℕ → ℕ → ℝ;  Z : ℕ → ℕ → ℕ → ℝ
  --> ⊢ |ip (gF a) φ - ip (pF (nP + a)) φ| ≤ (√(∑ e ∈ range nfe, ∑ w ∈ range (nm (DQ a)), y e w * ∑ f ∈ range nfe, ∑ d ∈ range (DQ a), PW e f (dg w + d) * Z w f d) + ∑ e ∈ range nve, ∑ c ∈ range ng, ∑ w ∈ range (nm (DQ a)), |z w e c| * er w e c) * √(ip φ φ)
  have e x : gF a x = pF (nP+a) x+(Fn nfe (DQ a) fe y x+∑ e ∈ range nve, ∑ c ∈ range ng, ∑ w ∈ range (nm (DQ a)), z w e c*dev w e c x) := by
    have e1 : gF a x = ∑ b ∈ range nP, pF b x*Fn ng DL gf (Fab a b) x+∑ b ∈ range nP, MM a b*Fn nve DL fe (dn b) x := by
      rw [← sum_add_distrib]; refine scg fun b k => ?_
      --> b : ℕ;  k : b < nP
      --> ⊢ ∑ k ∈ range nf, (∑ m ∈ range nR, Cm k m * (UV 1 m a * UV 0 m b - UV 0 m a * UV 1 m b)) * (fF k x * pF b x) + MM a b * pF b x = pF b x * Fn ng DL gf (Fab a b) x + MM a b * Fn nve DL fe (dn b) x
      rw [Fabe h k, ← pdn k, mul_sum]; congr 1; /-> ⊢ … = ∑ i ∈ range nf, pF b x * ((∑ m ∈ range nR, Cm i m * (UV 1 m a * UV 0 m b - UV 0 m a * UV 1 m b)) * fF i x) -/ exact scg fun _ _ => by ring
    have e2 e c : ∑ w ∈ range (nm (DQ a)), z w e c*dev w e c x = Pol (DQ a) (z · e c) x*(G (fe e+gf c) OO x-∑ f ∈ range nfe, fit f e c*G (fe f) OO x) := by
      simp only [Pol, sum_mul, dev, mul_assoc]
    have e3 (c : ℕ → ℝ) : Pol (DQ a) (fun u => if u < n1 then c u else 0) x = Pol DL c x := Pite u c x
    rw [e1, ← zze h, pden (fGr.2 a h)]; simp only [e2]
    --> ⊢ ∑ e ∈ range nve, ∑ c ∈ range ng, Pol (DQ a) (fun x => zz a x e c) x * G (fe e + gf c) OO x + ∑ b ∈ range nP, MM a b * Fn nve DL fe (dn b) x = Fn nfe (DQ a) fe (den (nP + a)) x + (Fn nfe (DQ a) fe y x + ∑ x_1 ∈ range nve, ∑ x_2 ∈ range ng, Pol (DQ a) (fun x => z x x_1 x_2) x * (G (fe x_1 + gf x_2) OO x - ∑ f ∈ range nfe, fit f x_1 x_2 * G (fe f) OO x))
    simp only [Fn, y, z, Padd, Psub, Psum, Pif, e3, mul_comm (zz ..), Pmul, sub_mul, add_mul, mul_sub, sum_add_distrib, sum_sub_distrib, ite_mul, zero_mul, site fGr.1, mul_sum, sum_mul, mul_assoc, mul_left_comm (Pol ..)]
    swp nfe nve; swp nfe ng; swp nP nve; ring
  have d1 : Dec (Fn nfe (DQ a) fe y) := dFn fun _ _ => fep _
  have d2 := ddev
  --> d2 : ∀ (w e c : ℕ), Dec (dev w e c)
  have : ip (gF a) φ = ip (pF (nP+a)) φ+(ip (Fn nfe (DQ a) fe y) φ+∑ e ∈ range nve, ∑ c ∈ range ng, ∑ w ∈ range (nm (DQ a)), z w e c*ip (dev w e c) φ) := by
    simp only [ip, e, add_mul, sum_mul, mul_assoc]; /-> ⊢ ∫ (x : Space), pF (nP + a) x * φ x + (Fn nfe (DQ a) fe y x * φ x + ∑ x_1 ∈ range nve, ∑ x_2 ∈ range ng, ∑ x_3 ∈ range (nm (DQ a)), z x_3 x_1 x_2 * (dev x_3 x_1 x_2 x * φ x)) = (∫ (x : Space), pF (nP + a) x * φ x) + ((∫ (x : Space), Fn nfe (DQ a) fe y x * φ x) + ∑ e ∈ range nve, ∑ c ∈ range ng, ∑ w ∈ range (nm (DQ a)), z w e c * ∫ (x : Space), dev w e c x * φ x) -/ ilin
  grw [this, add_sub_cancel_left, abs_add_le, add_mul, csi d1 d]; refine add_le_add (le_of_eq ?_) ?_
  --> ⊢ √(ip (Fn nfe (DQ a) fe y) (Fn nfe (DQ a) fe y)) * √(ip φ φ) = … * √(ip φ φ)
  · rw [ipFn v]; congr 2; refine scg fun e _ => scg fun w _ => congrArg _ (scg fun f _ => ?_)
    --> e : ℕ;  x✝² : e < nfe;  w : ℕ;  x✝¹ : w < nm (DQ a);  f : ℕ;  x✝ : f < nfe
    --> ⊢ ∑ v ∈ range (nm (DQ a)), y f v * (AA (ml w v) * PW e f (dg w + dg v)) = …
    rw [flat nmm (by simp [nm])]; refine scg fun d k => ?_
    --> d : ℕ;  k : d < DQ a
    --> ⊢ ∑ j ∈ range (nm (d + 1) - nm d), y f (nm d + j) * (AA (ml w (nm d + j)) * PW e f (dg w + dg (nm d + j))) = PW e f (dg w + d) * Z w f d
    simp only [Z, mul_sum]; /-> ⊢ … = ∑ i ∈ range (nm (d + 1) - nm d), PW e f (dg w + d) * (AA (ml w (nm d + i)) * y f (nm d + i)) -/ exact scg fun j l => by rw [fI4 d (by omega) j l]; /-> j : ℕ;  l : j < nm (d + 1) - nm d  ⊢ y f (nm d + j) * (AA (ml w (nm d + j)) * PW e f (dg w + d)) = PW e f (dg w + d) * (AA (ml w (nm d + j)) * y f (nm d + j)) -/ ring
  --> ⊢ |∑ e ∈ range nve, ∑ c ∈ range ng, ∑ w ∈ range (nm (DQ a)), z w e c * ip (dev w e c) φ| ≤ (∑ e ∈ range nve, …) * √(ip φ φ)
  iterate 3 rw [sum_mul]; refine (abs_sum_le_sum_abs _ _).trans (sle fun _ k => ?_)
  --> k✝¹ : x✝² < nve;  k✝ : x✝¹ < ng;  k : x✝ < nm (DQ a)
  --> ⊢ |z x✝ x✝² x✝¹ * ip (dev x✝ x✝² x✝¹) φ| ≤ |z x✝ x✝² x✝¹| * er x✝ x✝² x✝¹ * √(ip φ φ)
  grw [abs_mul, csi (ddev ..) d, ndev k v, mul_assoc]
def NL (s : ℕ → ℝ) := ∑ a ∈ range nP, s a*(s (nP+a)+s a*dd a)
lemma loc0 {φ} (d : Dec φ) : (Nq nR nf Cm Dm (uv 0) (uv 1) fF fun a b => ip a φ*ip b φ) ≤ NL (fun a => ip (pF a) φ)+bb*ip φ φ := by
  rw [Nqe d, NL, bb, sum_mul, ← sum_add_distrib]; refine sle fun a h => ?_
  --> a : ℕ;  h : a < nP
  --> ⊢ ip (pF a) φ * ip (gF a) φ ≤ ip (pF a) φ * (ip (pF (nP + a)) φ + ip (pF a) φ * dd a) + res a * Real.exp (ltt a) * ip φ φ
  have r := resid h d
  --> r : |ip (gF a) φ - ip (pF (nP + a)) φ| ≤ res a * √(ip φ φ)
  have p : 0 ≤ res a := by unfold res er; extract_lets; /-> z✝ : ℕ → ℕ → ℕ → ℝ;  y✝ : ℕ → ℕ → ℝ;  Z✝ : ℕ → ℕ → ℕ → ℝ  ⊢ 0 ≤ √(∑ e ∈ range nfe, ∑ w ∈ range (nm (DQ a)), y✝ e w * ∑ f ∈ range nfe, ∑ d ∈ range (DQ a), PW e f (dg w + d) * Z✝ w f d) + ∑ e ∈ range nve, ∑ c ∈ range ng, ∑ w ∈ range (nm (DQ a)), |z✝ w e c| * √(AA (ml w w) * ef e c (dg w + dg w)) -/ positivity
  rw [← Real.sq_sqrt (ip0 φ), dd]; generalize √(ip φ φ) = n at *; generalize ip (pF a) φ = s
  --> n : ℝ;  r : |ip (gF a) φ - ip (pF (nP + a)) φ| ≤ res a * n;  s : ℝ
  --> ⊢ s * ip (gF a) φ ≤ s * (ip (pF (nP + a)) φ + s * (res a / (4 * Real.exp (ltt a)))) + res a * Real.exp (ltt a) * n ^ 2
  have q := ((le_abs_self _).trans_eq (abs_mul s _)).trans (mul_le_mul_of_nonneg_left r (abs_nonneg _))
  --> q : s * (ip (gF a) φ - ip (pF (nP + a)) φ) ≤ |s| * (res a * n)
  have : |s| *n ≤ s^2/(4*Real.exp (ltt a))+Real.exp (ltt a)*n^2 := by
    field_simp; /-> ⊢ |s| * n * 4 * Real.exp (ltt a) ≤ s ^ 2 + n ^ 2 * 4 * Real.exp (ltt a) ^ 2 -/ linarith [sq_nonneg (|s|-2*Real.exp (ltt a)*n), sq_abs s]
  linear_combination q+res a*this
lemma loc1 {φ i} (h : Iso i) (d : Dec φ) : (Nq nR nf Cm Dm (fun m x => uv 0 m (i x)) (fun m x => uv 1 m (i x)) (fun m x => fF m (i x)) fun a b => ip a φ*ip b φ) ≤ NL (fun a => ip (fun x => pF a (i x)) φ)+bb*ip φ φ := by
  obtain ⟨ψ,e,rfl⟩ : ∃ ψ, Dec ψ ∧ φ = fun x => ψ (i x) := by
    obtain ⟨L,rfl⟩ := h; /-> L : Space ≃ₗᵢ[ℝ] Space  ⊢ ∃ ψ, Dec ψ ∧ φ = fun x => ψ (L x) -/ exact ⟨_, Iso.dc ⟨L.symm,rfl⟩ d, by simp⟩
  --> ⊢ (Nq nR nf Cm Dm (fun m x => uv 0 m (i x)) (fun m x => uv 1 m (i x)) (fun m x => fF m (i x)) fun a b => (ip a fun x => ψ (i x)) * ip b fun x => ψ (i x)) ≤ (NL fun a => ip (fun x => pF a (i x)) fun x => ψ (i x)) + bb * ip (fun x => ψ (i x)) fun x => ψ (i x)
  have k (f g : Space → ℝ) : ip (fun x => f (i x)) (fun x => g (i x)) = ip f g := h.int fun x => f x*g x
  have l a s m := k fun x => fF a x*uv s m x
  --> l : ∀ (a s m : ℕ) (g : Space → ℝ), (ip (fun x => fF a (i x) * uv s m (i x)) fun x => g (i x)) = ip (fun x => fF a x * uv s m x) g
  simpa only [Nq, xy, k, l] using loc0 e
end
section
open Numerics
variable [HF]
def Sh (g s) := G (sa g s) (vec (sc g s))
lemma dSh (g s) : Dec (Sh g s) := .ga (sap ..)
def FF (g a x) := ∑ j ∈ range (nr a), Pol (rD (r0 a+j)) (cf0 g (r0 a+j)) x*Sh g (rs (r0 a+j)) x
lemma dFF (g a) : Dec (FF g a) := by have := dSh; unfold FF; /-> this : ∀ (g s : ℕ), Dec (Sh g s)  ⊢ Dec fun x => ∑ j ∈ range (nr a), Pol (rD (r0 a + j)) (cf0 g (r0 a + j)) x * Sh g (rs (r0 a + j)) x -/ dec
def WF (g) (w : ℕ) (x) := if w = 0 then 1 else if w = 1 then Vs g x else if w = 2 then Vs g x^2 else Vg g nS nX tU x
lemma tWF (g w) : Tmp (WF g w) := by unfold WF; /-> ⊢ Tmp fun x => if w = 0 then 1 else if w = 1 then Vs g x else if w = 2 then Vs g x ^ 2 else Vg g nS nX tU x -/ split_ifs <;> tmp
macro_rules | `(tactic| dec0) => `(tactic| first | ap dSh | ap dFF | ap Dec.sg (dSh _ _) | ap Dec.sg (dFF _ _))
macro_rules | `(tactic| tmp) => `(tactic| ap tWF)
lemma Vgs (g o n c s x) : Vg g o n c (sig s x) = Vg g o n c x := by
  by_cases h : s = 1
  --> h : s = 1
  · exact scg fun _ _ => by simp only [s2, h, Gsig, sigs, sig0]; /-> x✝ : x✝¹ < n  ⊢ c x✝¹ * G (va (o + x✝¹)) (sig 1 (Nu g (vn (o + x✝¹)))) x + c x✝¹ * G (va (o + x✝¹)) (Nu g (vn (o + x✝¹))) x = c x✝¹ * G (va (o + x✝¹)) (Nu g (vn (o + x✝¹))) x + c x✝¹ * G (va (o + x✝¹)) (sig 1 (Nu g (vn (o + x✝¹)))) x -/ ring
  --> h : ¬s = 1
  · congr; ext d; /-> d : Fin 3  ⊢ (sig s x).ofLp d = x.ofLp d -/ fin_cases d <;> simp [sig, sg, h]
lemma WFs (g w s x) : WF g w (sig s x) = WF g w x := by simp only [WF, Vgs]
lemma NGp (a s f x) : NG (fun d => np a (sg s 0*f 0) (sg s 1*f 1) (sg s 2*f 2) d) x = G a (sig s (vec f)) x := by
  simp only [NG, G, nsq, sigv]; simp [np, vec, OO]; /-> ⊢ -(a * (x.ofLp 0 ^ 2 + (x.ofLp 1 - oc 1) ^ 2 + x.ofLp 2 ^ 2)) + 2 * (a * (sg s 0 * f 0) * x.ofLp 0 + a * (sg s 1 * f 1 - oc 1) * (x.ofLp 1 - oc 1) + a * (sg s 2 * f 2) * x.ofLp 2) - a * (sg s 0 * f 0 * (sg s 0 * f 0) + (sg s 1 * f 1 - oc 1) * (sg s 1 * f 1 - oc 1) + sg s 2 * f 2 * (sg s 2 * f 2)) = -(a * ((x.ofLp 0 - sg s 0 * f 0) ^ 2 + (x.ofLp 1 - sg s 1 * f 1) ^ 2 + (x.ofLp 2 - sg s 2 * f 2) ^ 2)) -/ ring
lemma NGa (P Q : ℕ → ℝ) (x) : NG (fun d => P d+Q d) x = NG P x*NG Q x := by simp only [NG, ← Real.exp_add]; /-> ⊢ Real.exp (-(P 3 + Q 3) * ‖x - OO‖ ^ 2 + 2 * ((P 0 + Q 0) * x.ofLp 0 + (P 1 + Q 1) * (x.ofLp 1 - oc 1) + (P 2 + Q 2) * x.ofLp 2) - (P 4 + Q 4)) = Real.exp (-P 3 * ‖x - OO‖ ^ 2 + 2 * (P 0 * x.ofLp 0 + P 1 * (x.ofLp 1 - oc 1) + P 2 * x.ofLp 2) - P 4 + (-Q 3 * ‖x - OO‖ ^ 2 + 2 * (Q 0 * x.ofLp 0 + Q 1 * (x.ofLp 1 - oc 1) + Q 2 * x.ofLp 2) - Q 4)) -/ ring_nf
lemma WFe (g w x) : ∑ t ∈ range (nW w), wc w t*NG (wp g w t) x = WF g w x := by
  have v j s : NG (vp g j s) x = G (va j) (sig s (Nu g (vn j))) x := NGp _ _ (nu g _) _
  have a : Vs g x = ∑ t ∈ range (2*nS), vc (t/2)*NG (vp g (t/2) (t%2)) x := by simp only [Vg, ← flat2, zero_add, v]
  unfold wp; simp +contextual only [← mem_range (n := nW w), if_true]
  --> ⊢ ∑ x_1 ∈ range (nW w), wc w x_1 * NG (fun d => if w = 0 then 0 else if w = 1 then vp g (x_1 / 2) (x_1 % 2) d else if w = 2 then vp g (t1 x_1 / 2) (t1 x_1 % 2) d + vp g ((x_1 - tri (t1 x_1)) / 2) ((x_1 - tri (t1 x_1)) % 2) d else vp g (nS + x_1 / 2) (x_1 % 2) d) x = WF g w x
  unfold WF nW wc; split_ifs
  --> h✝ : w = 0  ⊢ ∑ x_1 ∈ range 1, 1 * NG (fun d => 0) x = 1
  · simp [NG]
  --> h✝¹ : ¬w = 0;  h✝ : w = 1
  --> ⊢ ∑ x_1 ∈ range (2 * nS), vc (x_1 / 2) * NG (fun d => vp g (x_1 / 2) (x_1 % 2) d) x = Vs g x
  · exact a.symm
  --> h✝² : ¬w = 0;  h✝¹ : ¬w = 1;  h✝ : w = 2
  --> ⊢ ∑ x_1 ∈ range (tri (2 * nS)), (if x_1 - tri (t1 x_1) = t1 x_1 then 1 else 2) * vc (t1 x_1 / 2) * vc ((x_1 - tri (t1 x_1)) / 2) * NG (fun d => …) x = Vs g x ^ 2
  · have s t : tri (t+1) = tri t+(t+1) := by rw [tri]; /-> ⊢ (if t + 1 = 0 then 0 else tri (t + 1 - 1) + (t + 1)) = tri t + (t + 1) -/ simp
    rw [flat (monotone_nat_of_le_succ (by simp [s])) (by rw [tri]; simp), a]
    simp +contextual only [s, Nat.add_sub_cancel_left, NGa, fun t j a b => fTri t (mem_range.1 a) j (mem_range.1 b)]
    --> ⊢ ∑ x_1 ∈ range (2 * nS), ∑ x_2 ∈ range (x_1 + 1), (if x_2 = x_1 then 1 else 2) * vc (x_1 / 2) * vc (x_2 / 2) * (NG (vp g (x_1 / 2) (x_1 % 2)) x * NG (vp g (x_2 / 2) (x_2 % 2)) x) = (∑ t ∈ range (2 * nS), vc (t / 2) * NG (vp g (t / 2) (t % 2)) x) ^ 2
    induction 2*nS with
    --> ⊢ ∑ x_1 ∈ range 0, … = (∑ t ∈ range 0, …) ^ 2
    | zero => simp
    | succ n i =>
      --> n : ℕ
      --> i : ∑ x_1 ∈ range n, ∑ x_2 ∈ range (x_1 + 1), (if x_2 = x_1 then 1 else 2) * vc (x_1 / 2) * vc (x_2 / 2) * (NG (vp g (x_1 / 2) (x_1 % 2)) x * NG (vp g (x_2 / 2) (x_2 % 2)) x) = (∑ t ∈ range n, vc (t / 2) * NG (vp g (t / 2) (t % 2)) x) ^ 2
      --> ⊢ ∑ x_1 ∈ range (n + 1), … = (∑ t ∈ range (n + 1), …) ^ 2
      rw [sum_range_succ, i, sum_range_succ, sum_range_succ, add_sq, add_assoc]; congr 2
      --> ⊢ ∑ x_1 ∈ range n, (if x_1 = n then 1 else 2) * vc (n / 2) * vc (x_1 / 2) * (NG (vp g (n / 2) (n % 2)) x * NG (vp g (x_1 / 2) (x_1 % 2)) x) = (2 * ∑ x_1 ∈ range n, vc (x_1 / 2) * NG (vp g (x_1 / 2) (x_1 % 2)) x) * (vc (n / 2) * NG (vp g (n / 2) (n % 2)) x)
      · rw [mul_sum, sum_mul]; /-> ⊢ … = ∑ i ∈ range n, 2 * (vc (i / 2) * NG (vp g (i / 2) (i % 2)) x) * … -/ exact scg fun j h => by rw [if_neg h.ne]; /-> j : ℕ;  h : j < n  ⊢ 2 * vc (n / 2) * vc (j / 2) * (NG (vp g (n / 2) (n % 2)) x * NG (vp g (j / 2) (j % 2)) x) = 2 * (vc (j / 2) * NG (vp g (j / 2) (j % 2)) x) * … -/ ring
      --> ⊢ (if n = n then 1 else 2) * vc (n / 2) * vc (n / 2) * (NG (vp g (n / 2) (n % 2)) x * NG (vp g (n / 2) (n % 2)) x) = (vc (n / 2) * NG (vp g (n / 2) (n % 2)) x) ^ 2
      · simp; /-> ⊢ vc (n / 2) * vc (n / 2) * … = … -/ ring
  --> h✝² : ¬w = 0;  h✝¹ : ¬w = 1;  h✝ : ¬w = 2
  --> ⊢ ∑ x_1 ∈ range (2 * nX), tU (x_1 / 2) * NG (fun d => vp g (nS + x_1 / 2) (x_1 % 2) d) x = Vg g nS nX tU x
  · simp only [Vg, ← flat2, v]
lemma mome (q u) : mom0 q u = ∫ x, mo u x*(Sh (qg q/2) (qs q) x*Sh (qg q/2) (qt q) (sig (qg q%2) x)*WF (qg q/2) (qw q) x) := by
  have p t : 0 < tp q t 3 := by simp [tp, qp, sp, wp, vp, np, sa, va, fe]; /-> ⊢ 0 < ((if qs q < nfe then Real.exp (lfe (qs q)) else Real.exp (lsa (qg q / 2) (qs q))) + if qt q < nfe then Real.exp (lfe (qt q)) else Real.exp (lsa (qg q / 2) (qt q))) + if t < nW (qw q) then if qw q = 0 then 0 else if qw q = 1 then |va0 (t / 2)| else if qw q = 2 then |va0 (t1 t / 2)| + |va0 ((t - tri (t1 t)) / 2)| else |va0 (nS + t / 2)| else 0 -/ positivity
  have d t := dNG (p t)
  --> d : ∀ (t : ℕ), Dec (NG (tp q t))
  have v g j s x : NG (sp g j s) x = Sh g j (sig s x) := (NGp _ _ (sc g j) _).trans (Gsig ..).symm
  trans ∫ x, ∑ t ∈ range (nW (qw q)), wc (qw q) t*(mo u x*NG (tp q t) x)
  --> ⊢ mom0 q u = ∫ (x : Space), ∑ t ∈ range (nW (qw q)), wc (qw q) t * (mo u x * NG (tp q t) x)
  · ilin; /-> ⊢ mom0 q u = ∑ x ∈ range (nW (qw q)), wc (qw q) x * ∫ (a : Space), mo u a * NG (tp q x) a -/ simp only [ING (p _), mom0, w0, m0, mul_assoc]
  --> ⊢ ∫ (x : Space), ∑ t ∈ range (nW (qw q)), wc (qw q) t * (mo u x * NG (tp q t) x) = …
  simp only [← WFe, mul_sum]; refine icg fun x => scg fun t _ => ?_
  --> x : Space;  t : ℕ;  x✝ : t < nW (qw q)
  --> ⊢ … = mo u x * (… * (wc (qw q) t * NG (wp (qg q / 2) (qw q) t) x))
  unfold tp qp; simp only [NGa, v, sig0]; /-> ⊢ wc (qw q) t * (mo u x * (… * NG (wp (qg q / 2) (qw q) t) x)) = mo u x * (Sh (qg q / 2) (qs q) x * Sh (qg q / 2) (qt q) (sig (qg q % 2) x) * …) -/ ring
lemma m0r (q t d n) : m0 q t d (n+2) = m0 q t d 1*m0 q t d (n+1)+(n+1:ℕ)*(0.5/tp q t 3)*m0 q t d n := by
  have p : 0 < tp q t 3 := by simp [tp, qp, sp, wp, vp, np, sa, va, fe]; positivity
  have := I1r p (tp q t d/tp q t 3) (n+1)
  --> this : I1 (tp q t 3) (tp q t d / tp q t 3) (n + 1 + 1) = tp q t d / tp q t 3 * I1 (tp q t 3) (tp q t d / tp q t 3) (n + 1) + ↑(n + 1) * (0.5 / tp q t 3) * I1 (tp q t 3) (tp q t d / tp q t 3) (n + 1 - 1)
  have e P h : hm 1 P h = P := by rw [hm, hr]; /-> ⊢ (if 1 = 0 then 1 else if 1 - 1 = 0 then P else hr (1 - 1 - 1) (1 + 1) (P * P + ↑1 * h * 1) P P h) = P -/ simp
  simp only [I1e p, Nat.add_sub_cancel] at this
  --> this : √(Real.pi / tp q t 3) * hm (n + 1 + 1) (tp q t d / tp q t 3) (0.5 / tp q t 3) = tp q t d / tp q t 3 * (√(Real.pi / tp q t 3) * hm (n + 1) (tp q t d / tp q t 3) (0.5 / tp q t 3)) + ↑(n + 1) * (0.5 / tp q t 3) * (√(Real.pi / tp q t 3) * hm n (tp q t d / tp q t 3) (0.5 / tp q t 3))
  apply mul_left_cancel₀ (by positivity : √(Real.pi/tp q t 3) ≠ 0)
  --> ⊢ √(Real.pi / tp q t 3) * m0 q t d (n + 2) = √(Real.pi / tp q t 3) * (m0 q t d 1 * m0 q t d (n + 1) + …)
  simp only [m0, hne, e]; /-> ⊢ √(Real.pi / tp q t 3) * hm (n + 2) (tp q t d / tp q t 3) (0.5 / tp q t 3) = √(Real.pi / tp q t 3) * (tp q t d / tp q t 3 * hm (n + 1) (tp q t d / tp q t 3) (0.5 / tp q t 3) + ↑(n + 1) * (0.5 / tp q t 3) * hm n (tp q t d / tp q t 3) (0.5 / tp q t 3)) -/ linear_combination this
lemma mrAe (q t d) (l : d < 3) (n) : mrA q t d n = m0 q t d n := by
  induction n using Nat.strong_induction_on with | _ n i =>
  --> i : ∀ m < n, mrA q t d m = m0 q t d m
  rw [mrA]; split_ifs with a b c
  --> a : n = 0  ⊢ 1 = m0 q t d n
  · simp [a, m0, hn]
  --> a : ¬n = 0;  b : ro q + 3 * (n - 1) + d ≠ 0 ∧ rqA (ro q + 3 * (n - 1) + d) = q
  --> ⊢ mA (ro q + 3 * (n - 1) + d) t = m0 q t d n
  · rw [mA, if_neg b.1, b.2]; /-> ⊢ m0 q t ((ro q + 3 * (n - 1) + d - ro q) % 3) ((ro q + 3 * (n - 1) + d - ro q) / 3 + 1) = m0 q t d n -/ congr 1 <;> omega
  --> a : ¬n = 0;  b : ¬(ro q + 3 * (n - 1) + d ≠ 0 ∧ rqA (ro q + 3 * (n - 1) + d) = q);  c : n = 1
  --> ⊢ m0 q t d n = m0 q t d n
  · rfl
  --> a : ¬n = 0;  b : ¬(ro q + 3 * (n - 1) + d ≠ 0 ∧ rqA (ro q + 3 * (n - 1) + d) = q);  c : ¬n = 1
  --> ⊢ mrA q t d 1 * mrA q t d (n - 1) + ↑(n - 1) * hAA q t * mrA q t d (n - 2) = m0 q t d n
  obtain ⟨n,rfl⟩ : ∃ k, n = k+2 := ⟨n-2, by omega⟩
  --> ⊢ mrA q t d 1 * mrA q t d (n + 2 - 1) + ↑(n + 2 - 1) * hAA q t * mrA q t d (n + 2 - 2) = m0 q t d (n + 2)
  rw [i _ (by omega), i _ (by omega), i _ (by omega), m0r q t d n]; /-> ⊢ m0 q t d 1 * m0 q t d (n + 2 - 1) + ↑(n + 2 - 1) * hAA q t * m0 q t d (n + 2 - 2) = m0 q t d 1 * m0 q t d (n + 1) + ↑(n + 1) * (0.5 / tp q t 3) * m0 q t d n -/ rfl
lemma mrBe (q t d) (l : d < 3) (n) : mrB q t d n = m0 q t d n := by
  induction n using Nat.strong_induction_on with | _ n i =>
  --> i : ∀ m < n, mrB q t d m = m0 q t d m
  rw [mrB]; split_ifs with a b c
  --> a : n = 0  ⊢ 1 = m0 q t d n
  · simp [a, m0, hn]
  --> a : ¬n = 0;  b : ro q + 3 * (n - 1) + d ≠ 0 ∧ rqB (ro q + 3 * (n - 1) + d) = q
  --> ⊢ mB (ro q + 3 * (n - 1) + d) t = m0 q t d n
  · rw [mB, if_neg b.1, b.2]; congr 1 <;> omega
  --> a : ¬n = 0;  b : ¬(ro q + 3 * (n - 1) + d ≠ 0 ∧ rqB (ro q + 3 * (n - 1) + d) = q);  c : n = 1
  --> ⊢ m0 q t d n = m0 q t d n
  · rfl
  --> a : ¬n = 0;  b : ¬(ro q + 3 * (n - 1) + d ≠ 0 ∧ rqB (ro q + 3 * (n - 1) + d) = q);  c : ¬n = 1
  --> ⊢ mrB q t d 1 * mrB q t d (n - 1) + ↑(n - 1) * hBB q t * mrB q t d (n - 2) = m0 q t d n
  obtain ⟨n,rfl⟩ : ∃ k, n = k+2 := ⟨n-2, by omega⟩
  --> ⊢ mrB q t d 1 * mrB q t d (n + 2 - 1) + ↑(n + 2 - 1) * hBB q t * mrB q t d (n + 2 - 2) = m0 q t d (n + 2)
  rw [i _ (by omega), i _ (by omega), i _ (by omega), m0r q t d n]; /-> ⊢ m0 q t d 1 * m0 q t d (n + 2 - 1) + ↑(n + 2 - 1) * hBB q t * m0 q t d (n + 2 - 2) = m0 q t d 1 * m0 q t d (n + 1) + ↑(n + 1) * (0.5 / tp q t 3) * m0 q t d n -/ rfl
lemma Moe {q u} (h : mq (qo q+u) = q) : Mo (qo q+u) = mom0 q u := by
  have k {f : ℕ → ℕ} {d} (l : d < 3) (h : (if ex u d = 0 ∨ (row q u d ≠ 0 ∧ f (row q u d) = q) then 1 else 0) = 1) t :
      (fun r => if r = 0 then 1 else m0 (f r) t ((r-ro (f r))%3) ((r-ro (f r))/3+1)) (if ex u d = 0 then 0 else row q u d) = m0 q t d (ex u d) := by
    by_cases z : ex u d = 0
    --> z : ex u d = 0
    · simp [z, m0, hn]
    --> z : ¬ex u d = 0
    simp [z] at h; simp [z, h]; /-> h : ¬row q u d = 0 ∧ f (row q u d) = q  ⊢ m0 q t ((row q u d - ro q) % 3) ((row q u d - ro q) / 3 + 1) = m0 q t d (ex u d) -/ congr 1 <;> unfold row <;> omega
  simp only [Mo, h, Nat.add_sub_cancel_left, momA, momB]
  have i {p} [Decidable p] {a b c : ℝ} (h : p → a = c) (k : b = c) : ite p a b = c := by grind
  refine i (fun _ => i (fun a => ?_) ?_) (i (fun _ => i (fun a => ?_) ?_) rfl)
  on_goal 4 => exact scg fun t l => by rw [mrAe _ _ 0 (by simp), mrAe _ _ 1 (by simp), mrAe _ _ 2 (by simp), wA, if_pos l, mul_right_comm]
  on_goal 2 => exact scg fun t l => by rw [mrBe _ _ 0 (by simp), mrBe _ _ 1 (by simp), mrBe _ _ 2 (by simp), wB, if_pos l, mul_right_comm]
  --> x✝ : q < nQB;  a : okB q u 0 = 1 ∧ okB q u 1 = 1 ∧ okB q u 2 = 1
  --> ⊢ dotB q (if ex u 0 = 0 then 0 else row q u 0) (if ex u 1 = 0 then 0 else row q u 1) (if ex u 2 = 0 then 0 else row q u 2) = mom0 q u
  all_goals
    refine scg fun t l => ?_
    rw [← k (by simp) a.1 t, ← k (by simp) a.2.1 t, ← k (by simp) a.2.2 t]; simp only [wA, wB, if_pos l]; exact mul_right_comm ..
lemma H0e {g s w a t v D} (hg : g < 4) (hs : s < 2) (hw : w < 4) (ha : a < nF) (ht : t < size 31) (hv : v < nm D) (hD : D ≤ 13) :
    H0 (2*g+s) w a t v = ∫ x, FF g a x*(mo v x*Sh g t (sig s x)*WF g w x) := by
  simp only [FF, sum_mul]; ilin; refine scg fun j h => ?_
  --> j : ℕ;  h : j < nr a
  --> ⊢ hrow ((2 * g + s) / 2) (r0 a + j) (pq (2 * g + s) w (rs (r0 a + j)) t) v = ∫ (x : Space), Pol (rD (r0 a + j)) (cf0 g (r0 a + j)) x * Sh g (rs (r0 a + j)) x * …
  obtain ⟨p,q⟩ := fRows a ha j h
  --> p : rs (r0 a + j) < size 31;  q : rD (r0 a + j) ≤ 13
  simp only [Pol, sum_mul, mul_assoc]; ilin; refine scg fun u k => ?_
  --> u : ℕ;  k : u < nm (rD (r0 a + j))
  --> ⊢ (if mq (qo … + ml v u) = pq (2 * g + s) w (rs (r0 a + j)) t then cf0 ((2 * g + s) / 2) (r0 a + j) u * Mo (qo (pq (2 * g + s) w (rs (r0 a + j)) t) + ml v u) else cf0 ((2 * g + s) / 2) (r0 a + j) u * mom0 (pq (2 * g + s) w (rs (r0 a + j)) t) (ml v u)) = cf0 g (r0 a + j) u * ∫ (a_1 : Space), mo u a_1 * (Sh g (rs (r0 a + j)) a_1 * (mo v a_1 * (Sh g t (sig s a_1) * WF g w a_1)))
  simp +contextual only [Moe, ite_self]
  --> ⊢ cf0 ((2 * g + s) / 2) (r0 a + j) u * mom0 (pq (2 * g + s) w (rs (r0 a + j)) t) (ml v u) = cf0 g (r0 a + j) u * ∫ (a_1 : Space), mo u a_1 * (Sh g (rs (r0 a + j)) a_1 * (mo v a_1 * (Sh g t (sig s a_1) * WF g w a_1)))
  obtain ⟨a,b,c⟩ := fPair (2*g+s) (by omega) w hw _ p t ht
  --> ha : a✝ < nF;  h : j < nr a✝;  p : rs (r0 a✝ + j) < size 31;  q : rD (r0 a✝ + j) ≤ 13
  --> k : u < nm (rD (r0 a✝ + j));  a : qg (pq (2 * g + s) w (rs (r0 a✝ + j)) t) = 2 * g + s
  --> b : qw (pq (2 * g + s) w (rs (r0 a✝ + j)) t) = w
  --> c : qs (pq (2 * g + s) w (rs (r0 a✝ + j)) t) = rs (r0 a✝ + j) ∧ qt (pq (2 * g + s) w (rs (r0 a✝ + j)) t) = t ∨ (2 * g + s) % 2 = 0 ∧ qs (pq (2 * g + s) w (rs (r0 a✝ + j)) t) = t ∧ qt (pq (2 * g + s) w (rs (r0 a✝ + j)) t) = rs (r0 a✝ + j)
  --> ⊢ cf0 ((2 * g + s) / 2) (r0 a✝ + j) u * mom0 (pq (2 * g + s) w (rs (r0 a✝ + j)) t) (ml v u) = cf0 g (r0 a✝ + j) u * ∫ (a : Space), mo u a * (Sh g (rs (r0 a✝ + j)) a * (mo v a * (Sh g t (sig s a) * WF g w a)))
  simp only [mome, a, b, show (2*g+s)/2 = g by omega, show (2*g+s)%2 = s by omega, (mls hv k hD q).1] at c ⊢
  --> c : qs (pq (2 * g + s) w (rs (r0 a✝ + j)) t) = rs (r0 a✝ + j) ∧ qt (pq (2 * g + s) w (rs (r0 a✝ + j)) t) = t ∨ s = 0 ∧ qs (pq (2 * g + s) w (rs (r0 a✝ + j)) t) = t ∧ qt (pq (2 * g + s) w (rs (r0 a✝ + j)) t) = rs (r0 a✝ + j)
  --> ⊢ cf0 g (r0 a✝ + j) u * ∫ (x : Space), mo v x * mo u x * (Sh g (qs …) x * Sh g (qt (pq (2 * g + s) w (rs (r0 a✝ + j)) t)) (sig s x) * WF g w x) = …
  congr 1; refine icg fun x => ?_
  --> x : Space  ⊢ … = mo u x * (Sh g (rs (r0 a✝ + j)) x * (mo v x * (Sh g t (sig s x) * WF g w x)))
  obtain ⟨c,d⟩ | ⟨rfl,c,d⟩ := c <;> simp only [c, d, sig0] <;> ring
lemma Gme {g s w a b} (hg : g < 4) (hs : s < 2) (hw : w < 4) (ha : a < nF) (hb : b < nF) : Gm g s w a b = ∫ x, FF g a x*FF g b (sig s x)*WF g w x := by
  have k {a b} (ha : a < nF) (hb : b < nF) : G0 g s w a b = ∫ x, FF g a x*FF g b (sig s x)*WF g w x := by
    simp only [FF.eq_1 g b, mul_sum, sum_mul]
    --> ⊢ G0 g s w a b = ∫ (x : Space), ∑ i ∈ range (nr b), FF g a x * (Pol (rD (r0 b + i)) (cf0 g (r0 b + i)) (sig s x) * Sh g (rs (r0 b + i)) (sig s x)) * WF g w x
    rw [isum fun j _ => ((dFF g a).mul (Dec.sg (s := s) ((dSh g _).mul' (tPol ..))).tmp).mul (tWF ..)]; refine scg fun j h => ?_
    --> j : ℕ;  h : j < nr b
    --> ⊢ grow g s w a (r0 b + j) = ∫ (x : Space), FF g a x * (Pol (rD (r0 b + j)) (cf0 g (r0 b + j)) (sig s x) * Sh g (rs (r0 b + j)) (sig s x)) * WF g w x ∂volume
    obtain ⟨p,q⟩ := fRows b hb j h
    --> p : rs (r0 b + j) < size 31;  q : rD (r0 b + j) ≤ 13
    generalize r0 b+j = r at *
    --> r : ℕ;  p : rs r < size 31;  q : rD r ≤ 13
    --> ⊢ grow g s w a r = ∫ (x : Space), FF g a x * (Pol (rD r) (cf0 g r) (sig s x) * Sh g (rs r) (sig s x)) * WF g w x ∂volume
    have e x : Pol (rD r) (cf0 g r) (sig s x) = Pol (rD r) (fun v => if s = 0 then cf0 g r v else cf1 g r v) x := by
      interval_cases s; /-> hs : 0 < 2  ⊢ Pol (rD r) (cf0 g r) (sig 0 x) = Pol (rD r) (fun v => if 0 = 0 then cf0 g r v else cf1 g r v) x -/ simp
      --> hs : 1 < 2
      --> ⊢ Pol (rD r) (cf0 g r) (sig 1 x) = Pol (rD r) (fun v => if 1 = 0 then cf0 g r v else cf1 g r v) x
      rw [← Psig q]; /-> ⊢ Pol (rD r) (fun v => ∑ u ∈ range (nm (rD r)), cf0 g r u * Sig v u) x = … -/ exact Pcg fun u h => by simp [cf1, h]
    simp only [e]; simp only [Pol, mul_sum, sum_mul]; ilin; refine scg fun v h => ?_
    --> v : ℕ;  h : v < nm (rD r)  ⊢ (long)
    simp only [mul_assoc, mul_left_comm (FF ..) (ite ..), integral_const_mul]; congr 1
    --> ⊢ (if (if Numerics.hw (Numerics.hb w a (rs r)) = w ∧ hf (Numerics.hb w a (rs r)) = a ∧ ht (Numerics.hb w a (rs r)) = rs r then 1 else 0) = 1 ∧ hq (ho (Numerics.hb w a (rs r)) + v) = Numerics.hb w a (rs r) then HT (2 * g + s) (ho (Numerics.hb w a (rs r)) + v) else H0 (2 * g + s) w a (rs r) v) = ∫ (a_1 : Space), FF g a a_1 * (mo v a_1 * (Sh g (rs r) (sig s a_1) * WF g w a_1)) ∂volume
    have := H0e hg hs hw ha p h q
    --> this : H0 (2 * g + s) w a (rs r) v = ∫ (x : Space), FF g a x * (mo v x * Sh g (rs r) (sig s x) * WF g w x)
    simp only [mul_assoc] at this
    --> this : H0 (2 * g + s) w a (rs r) v = ∫ (x : Space), FF g a x * (mo v x * (Sh g (rs r) (sig s x) * WF g w x))
    rw [← this]; /-> ⊢ … = H0 (2 * g + s) w a (rs r) v -/ simp +contextual [HT]
  rw [Gm, k ha hb, k hb ha]; split_ifs; /-> h✝ : rk b ≤ rk a  ⊢ ∫ (x : Space), FF g a x * FF g b (sig s x) * WF g w x = ∫ (x : Space), FF g a x * FF g b (sig s x) * WF g w x -/ rfl
  --> h✝ : ¬rk b ≤ rk a
  --> ⊢ ∫ (x : Space), FF g b x * FF g a (sig s x) * WF g w x = ∫ (x : Space), FF g a x * FF g b (sig s x) * WF g w x
  rw [← (isig s).int]; /-> ⊢ ∫ (x : Space), FF g b (sig s x) * FF g a (sig s (sig s x)) * WF g w (sig s x) = … -/ simp only [sigs, WFs, mul_comm (FF g a _)]
lemma FFp (g) {a} (h : a < nP+nP) (x) : FF g a x = pF a (rot g x) := by
  refine scg fun j k => ?_
  --> j : ℕ;  k : j < nr a
  --> ⊢ Pol (rD (r0 a + j)) (cf0 g (r0 a + j)) x * Sh g (rs (r0 a + j)) x = Pol (rD (r0 a + j)) (lc (r0 a + j)) (rot g x) * G (fe (rs (r0 a + j))) OO (rot g x)
  have r := fLr a h
  --> r : r0 a + nr a ≤ R1
  obtain ⟨p,q⟩ : rs (r0 a+j) < nfe ∧ rD (r0 a+j) ≤ 13 := by
    by_cases! l : a < nP
    --> l : a < nP
    · have := fPr a l j k; have := fSz; have := fGr.1; /-> this✝¹ : rs (r0 a + j) < nve ∧ rD (r0 a + j) ≤ if a < nv then DL else Du;  this✝ : nk ≤ nsh ∧ DL ≤ 7 ∧ Du ≤ DL ∧ 1 ≤ Du;  this : nve ≤ nfe -/ grind
    --> l : nP ≤ a
    obtain ⟨a,rfl⟩ := Nat.exists_eq_add_of_le l
    --> h : nP + a < nP + nP;  k : j < nr (nP + a);  r : r0 (nP + a) + nr (nP + a) ≤ R1;  l : nP ≤ nP + a
    --> ⊢ rs (r0 (nP + a) + j) < nfe ∧ rD (r0 (nP + a) + j) ≤ 13
    have := fGr.2 a (by omega) j k; have := DP7 a; /-> this✝ : rs (r0 (nP + a) + j) < nfe ∧ rD (r0 (nP + a) + j) ≤ DQ a;  this : DP a ≤ 7 ∧ DL ≤ DQ a ∧ DQ a ≤ 13 -/ omega
  rw [Grot, ← Prot q]; congr 1
  --> ⊢ … = Pol (rD (r0 a + j)) (fun v => ∑ u ∈ range (nm (rD (r0 a + j))), lc (r0 a + j) u * Rot g v u) x
  · exact Pcg fun u h => by rw [cf0, if_pos h, if_pos (by omega)]
  --> ⊢ Sh g (rs (r0 a + j)) x = G (fe (rs (r0 a + j))) OO x
  · simp [Sh, sa, sc, p, vec, OO]
lemma FFK {g j} (hg : g < 4) (h : j < nK) : FF g (iK j) = G (ka g j) (PK g j) := by
  ext x; /-> x : Space  ⊢ FF g (iK j) x = G (ka g j) (PK g j) x -/ simp [FF, fKr g hg j h, Pol, nm, mo0, Sh, ka, PK]
lemma pds {f} (h : Nice f) : Differentiable ℝ (fun x => f (sig 1 x)) ∧ ∀ d, pd d (fun x => f (sig 1 x)) = fun x => sg 1 d*pd d f (sig 1 x) := by
  obtain ⟨L,e⟩ := isig 1
  --> L : Space ≃ₗᵢ[ℝ] Space;  e : ⇑L = sig 1
  have D x := (h.df _).hasFDerivAt.comp x L.hasFDerivAt
  --> D : ∀ (x : Space), HasFDerivAt (f ∘ ⇑L) (fderiv ℝ f (L x) ∘SL ↑↑L) x
  have k d : sig 1 (ee d) = sg 1 d•ee d := by ext e; /-> e : Fin 3  ⊢ (sig 1 (ee d)).ofLp e = (sg 1 ↑d • ee d).ofLp e -/ fin_cases d <;> fin_cases e <;> simp [sig, sg, ee]
  rw [← e] at k ⊢
  --> k : ∀ (d : Fin 3), L (ee d) = sg 1 ↑d • ee d
  --> ⊢ (Differentiable ℝ fun x => f (L x)) ∧ ∀ (d : Fin 3), (pd d fun x => f (L x)) = fun x => sg 1 ↑d * pd d f (L x)
  exact ⟨fun x => (D x).differentiableAt, fun d => funext fun x => (congrArg (· (ee d)) (D x).fderiv).trans (by simp [k, pd])⟩
lemma Nice.sg {f} (h : Nice f) : Nice fun x => f (sig 1 x) := ⟨(pds h).1, h.d.sg, fun d => (pds h).2 d ▸ (h.p d).sg.mul' (.const _)⟩
def Kin (u t : Space → ℝ) := Nice u ∧ Dec t ∧ ∀ φ, Nice φ → kh*∑ d, ∫ x, pd d u x*pd d φ x = ∫ x, t x*φ x
lemma Kin.lin {u t v s} (h : Kin u t) (k : Kin v s) (c : ℝ) : Kin (fun x => u x+c*v x) fun x => t x+c*s x := by
  obtain ⟨a,b,h⟩ := h; obtain ⟨d,e,k⟩ := k
  --> a : Nice u;  b : Dec t
  --> h : ∀ (φ : Space → ℝ), Nice φ → kh * ∑ d, ∫ (x : Space), pd d u x * pd d φ x = ∫ (x : Space), t x * φ x
  --> d : Nice v;  e : Dec s
  --> k : ∀ (φ : Space → ℝ), Nice φ → kh * ∑ d, ∫ (x : Space), pd d v x * pd d φ x = ∫ (x : Space), s x * φ x
  refine ⟨a.lin d c, by dec, fun φ n => ?_⟩
  --> φ : Space → ℝ;  n : Nice φ
  --> ⊢ kh * ∑ d, ∫ (x : Space), pd d (fun x => u x + c * v x) x * pd d φ x = ∫ (x : Space), (fun x => t x + c * s x) x * φ x
  simp only [a.pdl d, add_mul, mul_assoc]; ilin; rw [← h φ n, ← k φ n, sum_add_distrib, ← mul_sum]; /-> ⊢ kh * ((∑ x, ∫ (x_1 : Space), pd x u x_1 * pd x φ x_1) + c * ∑ i, ∫ (a : Space), pd i v a * pd i φ a) = (kh * ∑ d, ∫ (x : Space), pd d u x * pd d φ x) + c * (kh * ∑ d, ∫ (x : Space), pd d v x * pd d φ x) -/ ring
lemma Kin.sg {u t} (h : Kin u t) : Kin (fun x => u (sig 1 x)) fun x => t (sig 1 x) := by
  refine ⟨h.1.sg, h.2.1.sg, fun φ n => ?_⟩
  --> φ : Space → ℝ;  n : Nice φ
  --> ⊢ kh * ∑ d, ∫ (x : Space), pd d (fun x => u (sig 1 x)) x * pd d φ x = ∫ (x : Space), (fun x => t (sig 1 x)) x * φ x
  rw [← (isig 1).int]; simp only [sigs, ← h.2.2 _ n.sg]; congr! 2 with d
  --> d : Fin 3;  a✝ : d ∈ univ  ⊢ … = ∫ (x : Space), pd d u x * pd d (fun x => φ (sig 1 x)) x
  rw [← (isig 1).int]; simp only [(pds n).2, (pds h.1).2, sigs]
  --> ⊢ ∫ (x : Space), Numerics.sg 1 ↑d * pd d u x * pd d φ (sig 1 x) = ∫ (x : Space), pd d u x * (Numerics.sg 1 ↑d * pd d φ (sig 1 x))
  exact icg fun x => by unfold Numerics.sg; /-> x : Space  ⊢ (if 1 = 1 ∧ ↑d < 2 then -1 else 1) * pd d u x * pd d φ (sig 1 x) = pd d u x * ((if 1 = 1 ∧ ↑d < 2 then -1 else 1) * pd d φ (sig 1 x)) -/ split_ifs <;> ring
lemma Kin.sum {n} {u t : ℕ → Space → ℝ} (h : ∀ i < n, Kin (u i) (t i)) (c : ℕ → ℝ) : Kin (fun x => ∑ i ∈ range n, c i*u i x) fun x => ∑ i ∈ range n, c i*t i x := by
  induction n with
  | zero =>
    --> h : ∀ i < 0, Kin (u i) (t i)
    --> ⊢ Kin (fun x => ∑ i ∈ range 0, c i * u i x) fun x => ∑ i ∈ range 0, c i * t i x
    have this d : pd d (fun _ => 0) = fun _ => 0 := by ext; /-> x✝ : Space  ⊢ pd d (fun x => 0) x✝ = 0 -/ simp [pd]
    --> this : ∀ (d : Fin 3), (pd d fun x => 0) = fun x => 0
    exact ⟨⟨by simp, .zero, by simp [this, Dec.zero]⟩, .zero, by simp [this]⟩
  --> i : (∀ i < n, Kin (u i) (t i)) → Kin (fun x => ∑ i ∈ range n, c i * u i x) fun x => ∑ i ∈ range n, c i * t i x
  --> h : ∀ i < n + 1, Kin (u i) (t i)
  --> ⊢ Kin (fun x => ∑ i ∈ range (n + 1), c i * u i x) fun x => ∑ i ∈ range (n + 1), c i * t i x
  | succ n i => simpa only [sum_range_succ] using (i fun j _ => h j (by omega)).lin (h n (by simp)) (c n)
lemma kinU (g) {i} (h : i < nU) : Kin (FF g (iU i)) (FF g (iT i)) := by
  obtain ⟨a,b,c,d,e,f,k⟩ := fUr i h
  --> a : nr (iU i) = 1;  b : nr (iT i) = 1;  c : R1 ≤ r0 (iU i);  d : r0 (iU i) < R2
  --> e : r0 (iT i) = R2 + i;  f : rs (R2 + i) = rs (r0 (iU i));  k : rD (R2 + i) = rD (r0 (iU i)) + 2
  have l := (fRows (iT i) (by unfold iT nF; omega) 0 (by omega)).2
  --> l : rD (r0 (iT i) + 0) ≤ 13
  rw [add_zero, e, k] at l
  --> l : rD (r0 (iU i)) + 2 ≤ 13
  have df D c s : Differentiable ℝ fun x => Pol D c x*G (sa g s) (vec (sc g s)) x := by simp only [Pol, mo, mo3, G, nsq]; /-> ⊢ Differentiable ℝ fun x => (∑ u ∈ range (nm D), c u * (x.ofLp 0 ^ ex u 0 * (x.ofLp 1 - oc 1) ^ ex u 1 * x.ofLp 2 ^ ex u 2)) * Real.exp (-sa g s * ((x.ofLp 0 - (vec (sc g s)).ofLp 0) ^ 2 + (x.ofLp 1 - (vec (sc g s)).ofLp 1) ^ 2 + (x.ofLp 2 - (vec (sc g s)).ofLp 2) ^ 2)) -/ fun_prop
  have e0 : FF g (iU i) = fun x => Pol (rD (r0 (iU i))) (gc g (r0 (iU i)-R1)) x*Sh g (rs (r0 (iU i))) x := by
    ext x; simp only [FF, a, sum_range_one, add_zero]; congr 1; /-> x : Space  ⊢ Pol (rD (r0 (iU i))) (cf0 g (r0 (iU i))) x = Pol (rD (r0 (iU i))) (gc g (r0 (iU i) - R1)) x -/ exact Pcg fun u h => by simp [cf0, h, c.not_gt, d]
  have e1 (d : Fin 3) : pd d (FF g (iU i)) = fun x => Pol (rD (r0 (iU i))+1) (D1 g i d) x*Sh g (rs (r0 (iU i))) x := by
    rw [e0]; /-> ⊢ (pd d fun x => Pol (rD (r0 (iU i))) (gc g (r0 (iU i) - R1)) x * Sh g (rs (r0 (iU i))) x) = … -/ exact (Pder (by omega) _ _ d _).pd (df _ _ _)
  let w (d : ℕ) x := Pol (rD (r0 (iU i))+2) (fun v => ∑ u ∈ range (nm (rD (r0 (iU i))+1)), D1 g i d u*der (ua g i) (sc g (rs (r0 (iU i))) d) d u v) x*Sh g (rs (r0 (iU i))) x
  have dw d : Dec (w d) := by unfold w; /-> ⊢ Dec fun x => Pol (rD (r0 (iU i)) + 2) (fun v => ∑ u ∈ range (nm (rD (r0 (iU i)) + 1)), D1 g i d u * der (ua g i) (sc g (rs (r0 (iU i))) d) d u v) x * Sh g (rs (r0 (iU i))) x -/ dec
  have e2 x : FF g (iT i) x = -kh*∑ d : Fin 3, w d x := by
    rw [← sum_range (w · x)]; simp only [FF, b, sum_range_one, add_zero, e, f, k, w, ← sum_mul, ← mul_assoc, ← Psum, ← Pmul]
    --> ⊢ Pol (rD (r0 (iU i)) + 2) (cf0 g (R2 + i)) x * Sh g (rs (r0 (iU i))) x = Pol (rD (r0 (iU i)) + 2) (fun u => -kh * ∑ i_1 ∈ range 3, ∑ u_1 ∈ range (nm (rD (r0 (iU i)) + 1)), D1 g i i_1 u_1 * der (ua g i) (sc g (rs (r0 (iU i))) i_1) i_1 u_1 u) x * Sh g (rs (r0 (iU i))) x
    congr 1; /-> ⊢ Pol (rD (r0 (iU i)) + 2) (cf0 g (R2 + i)) x = Pol (rD (r0 (iU i)) + 2) (fun u => -kh * ∑ i_1 ∈ range 3, ∑ u_1 ∈ range (nm (rD (r0 (iU i)) + 1)), D1 g i i_1 u_1 * der (ua g i) (sc g (rs (r0 (iU i))) i_1) i_1 u_1 u) x -/ exact Pcg fun u h => by simp [cf0, h, k, D2, show ¬R2+i < R1 by omega]
  have e3 (d : Fin 3) : DD (ee d) (pd d (FF g (iU i))) (w d) := by rw [e1]; /-> ⊢ DD (ee d) (fun x => Pol (rD (r0 (iU i)) + 1) (D1 g i ↑d) x * Sh g (rs (r0 (iU i))) x) (w ↑d) -/ exact Pder l _ _ d _
  have n : Nice (FF g (iU i)) := ⟨e0 ▸ df _ _ _, dFF .., fun d => by rw [e1]; /-> d : Fin 3  ⊢ Dec fun x => Pol (rD (r0 (iU i)) + 1) (D1 g i ↑d) x * Sh g (rs (r0 (iU i))) x -/ dec⟩
  clear_value w
  refine ⟨n, dFF .., fun φ m => ?_⟩
  --> φ : Space → ℝ;  m : Nice φ
  --> ⊢ kh * ∑ d, ∫ (x : Space), pd d (FF g (iU i)) x * pd d φ x = ∫ (x : Space), FF g (iT i) x * φ x
  simp only [e2, mul_assoc, sum_mul]; ilin; simp only [mul_sum]; refine sum_congr rfl fun d _ => ?_
  --> d : Fin 3;  x✝ : d ∈ univ
  --> ⊢ kh * ∫ (x : Space), pd d (FF g (iU i)) x * pd d φ x = -kh * ∫ (x : Space), w (↑d) x * φ x
  have := ((e3 d).mul (m.dd d)).ibp (μ := volume) (by dec) (by dec)
  --> this : ∫ (x : Space), w (↑d) x * φ x + pd d (FF g (iU i)) x * pd d φ x = 0
  ilin at this; /-> this : (∫ (x : Space), w (↑d) x * φ x) + ∫ (x : Space), pd d (FF g (iU i)) x * pd d φ x = 0 -/ linear_combination kh*this
def sv (g φ a) := ip (FF g a) φ
def NK (g) (s : ℕ → ℝ) := ∑ j ∈ range nK, s (iK j)*(s (iK j)*kk g j)
lemma apri {g φ} (hg : g < 4) (n : Nice φ) : ∫ x, Vg g nS nX tE x*φ x^2 ≤ kh*(∫ x, gr φ x)+(∫ x, Vs g x*φ x^2)+∑ s ∈ range 2, NK g (sv g fun x => φ (sig s x)) := by
  have p j : 0 < ka g j := sap ..
  have e1 : ∫ x, Vg g nS nX tE x*φ x^2 ≤ (2*∑ j ∈ range nX, tE j*(1.6/va (nS+j)))*∫ x, gr φ x := by
    simp only [Vg, sum_mul, mul_sum, mul_assoc]; ilin; refine sle fun j h => ?_
    --> j : ℕ;  h : j < nX
    --> ⊢ ∑ x ∈ range 2, tE j * ∫ (a : Space), G (va (nS + j)) (sig x (Nu g (vn (nS + j)))) a * φ a ^ 2 ≤ 2 * (tE j * (1.6 / va (nS + j) * ∫ (x : Space), gr φ x))
    have : 0 ≤ tE j := by unfold tE; /-> ⊢ 0 ≤ |vc (nS + j)| * (1 + Real.exp (lvl j)) -/ positivity
    grw [s2, hardyG n _ (fTight j h), hardyG n _ (fTight j h)]; /-> ⊢ tE j * … + tE j * (1.6 / va (nS + j) * ∫ (x : Space), gr φ x) ≤ 2 * (tE j * (1.6 / va (nS + j) * ∫ (x : Space), gr φ x)) -/ linarith
  have l0 x : ∑ j ∈ range nK, ∑ s ∈ range 2, kc g j*(G (ka g j) (sig s (PK g j)) x*gr φ x) ≤ z3 0*gr φ x := by
    have := F3p hg two_pos x
    --> this : 0 ≤ F3 g 0 x
    simp +contextual only [F3e, n3, c3, a3, P3, ← mem_range (n := nK), if_true, Gsig, neg_mul, sum_neg_distrib] at this
    --> this : 0 ≤ z3 0 + -∑ x_1 ∈ range nK, ∑ x_2 ∈ range 2, kc g x_1 * G (ka g x_1) (sig x_2 (PK g x_1)) x
    simp only [← mul_assoc, ← sum_mul]; /-> ⊢ (∑ i ∈ range nK, ∑ i_1 ∈ range 2, kc g i * G (ka g i) (sig i_1 (PK g i)) x) * gr φ x ≤ z3 0 * gr φ x -/ exact mul_le_mul_of_nonneg_right (by linarith) (gr0 ..)
  have l1 x : 0 ≤ ∑ j ∈ range nK, ∑ s ∈ range 2, kc g j*ka g j*(G (ka g j) (sig s (PK g j)) x*φ x^2)+Vs g x*φ x^2 := by
    have := F3p hg one_lt_two x
    --> this : 0 ≤ F3 g 1 x
    simp only [F3e, n3, one_ne_zero, if_false, sum_range_add, c3, a3, P3, add_lt_iff_neg_left, Nat.not_lt_zero, Nat.add_sub_cancel_left] at this
    --> this : 0 ≤ z3 1 + (∑ x_1 ∈ range nK, ∑ s ∈ range 2, (if x_1 < nK then kc g x_1 * ka g x_1 else cc (x_1 - nK)) * G (if x_1 < nK then ka g x_1 else ca (x_1 - nK)) (if x_1 < nK then PK g x_1 else vec (nu g (cn (x_1 - nK)))) (sig s x) + ∑ x_1 ∈ range nC, ∑ x_2 ∈ range 2, cc x_1 * G (ca x_1) (vec (nu g (cn x_1))) (sig x_2 x))
    simp +contextual only [← mem_range (n := nK), if_true] at this
    --> this : 0 ≤ z3 1 + (∑ x_1 ∈ range nK, ∑ x_2 ∈ range 2, kc g x_1 * ka g x_1 * G (ka g x_1) (PK g x_1) (sig x_2 x) + …)
    have q (n) (c a : ℝ) y : (if min n 1 = 0 then c*Real.exp (-a*‖y-Nu g 0‖^2) else 0)+(if min n 1 = 1 then c*Real.exp (-a*‖y-Nu g 1‖^2) else 0) = c*G a (Nu g n) y := by
      cases n <;> simp [G, Nu, vec, nu]
    have r y : rz 2+rz 3 ≤ ∑ j ∈ range nS, vc j*G (va j) (Nu g (vn j)) y+∑ j ∈ range nC, -Numerics.cc j*G (ca j) (Nu g (cn j)) y := by
      have a := rad (w := 2) (by simp) (sq_nonneg ‖y-Nu g 0‖) (by simp)
      --> a : 0 ≤ RV 2 (‖y - Nu g 0‖ ^ 2) + ph 2 (‖y - Nu g 0‖ ^ 2)
      have b := rad (w := 3) (by simp) (sq_nonneg ‖y-Nu g 1‖) (by simp)
      --> b : 0 ≤ RV 3 (‖y - Nu g 1‖ ^ 2) + ph 3 (‖y - Nu g 1‖ ^ 2)
      simp only [← q]; simp [RV, RS, ph, sum_add_distrib] at a b ⊢; linarith
    simp only [← mul_assoc, ← sum_mul, ← add_mul]; refine mul_nonneg ?_ (sq_nonneg _)
    --> ⊢ 0 ≤ ∑ i ∈ range nK, ∑ i_1 ∈ range 2, kc g i * ka g i * G (ka g i) (sig i_1 (PK g i)) x + Vs g x
    simp only [Vg, ← Gsig, s2, sum_add_distrib, zero_add, neg_mul, sum_neg_distrib, Nu] at r this ⊢
    --> r : ∀ (y : Space), rz 2 + rz 3 ≤ ∑ j ∈ range nS, vc j * G (va j) (vec (nu g (vn j))) y + -∑ x ∈ range nC, cc x * G (ca x) (vec (nu g (cn x))) y
    --> this : 0 ≤ z3 1 + (∑ x_1 ∈ range nK, kc g x_1 * ka g x_1 * G (ka g x_1) (PK g x_1) (sig 0 x) + ∑ x_1 ∈ range nK, kc g x_1 * ka g x_1 * G (ka g x_1) (PK g x_1) (sig 1 x) + (∑ x_1 ∈ range nC, cc x_1 * G (ca x_1) (vec (nu g (cn x_1))) (sig 0 x) + ∑ x_1 ∈ range nC, cc x_1 * G (ca x_1) (vec (nu g (cn x_1))) (sig 1 x)))
    --> ⊢ 0 ≤ ∑ x_1 ∈ range nK, kc g x_1 * ka g x_1 * G (ka g x_1) (PK g x_1) (sig 0 x) + ∑ x_1 ∈ range nK, kc g x_1 * ka g x_1 * G (ka g x_1) (PK g x_1) (sig 1 x) + (∑ x_1 ∈ range nS, vc x_1 * G (va x_1) (vec (nu g (vn x_1))) (sig 0 x) + ∑ x_1 ∈ range nS, vc x_1 * G (va x_1) (vec (nu g (vn x_1))) (sig 1 x))
    linarith [r (sig 0 x), r (sig 1 x), show z3 1 = 2*(rz 2+rz 3) from rfl]
  have i0 := imono (μ := volume) l0 (by dec) (by dec)
  --> i0 : ∫ (x : Space), ∑ j ∈ range nK, ∑ s ∈ range 2, kc g j * (G (ka g j) (sig s (PK g j)) x * gr φ x) ≤ ∫ (x : Space), z3 0 * gr φ x
  have i1 := imono (μ := volume) l1 (by dec) (by dec)
  --> i1 : ∫ (x : Space), 0 ≤ ∫ (x : Space), ∑ j ∈ range nK, ∑ s ∈ range 2, kc g j * ka g j * (G (ka g j) (sig s (PK g j)) x * φ x ^ 2) + Vs g x * φ x ^ 2
  ilin at i0 i1
  --> i0 : ∑ x ∈ range nK, ∑ x_1 ∈ range 2, kc g x * ∫ (a : Space), G (ka g x) (sig x_1 (PK g x)) a * gr φ a ≤ z3 0 * ∫ (a : Space), gr φ a
  --> i1 : 0 ≤ (∑ x ∈ range nK, ∑ x_1 ∈ range 2, kc g x * ka g x * ∫ (a : Space), G (ka g x) (sig x_1 (PK g x)) a * φ a ^ 2) + ∫ (x : Space), Vs g x * φ x ^ 2
  have : ∑ j ∈ range nK, ∑ s ∈ range 2, (kc g j*ka g j*(∫ x, G (ka g j) (sig s (PK g j)) x*φ x^2)-kc g j*(∫ x, G (ka g j) (sig s (PK g j)) x*gr φ x)/2) ≤ ∑ s ∈ range 2, NK g (sv g fun x => φ (sig s x)) := by
    rw [sum_comm]; refine sle fun s _ => sle fun j h => ?_
    --> s : ℕ;  x✝ : s < 2;  j : ℕ;  h : j < nK
    --> ⊢ … - … ≤ sv g (fun x => φ (sig s x)) (iK j) * (sv g (fun x => φ (sig s x)) (iK j) * kk g j)
    have e : sv g (fun x => φ (sig s x)) (iK j) = ∫ x, G (ka g j) (sig s (PK g j)) x*φ x := by
      rw [sv, FFK hg h, ip, ← (isig s).int]; /-> ⊢ ∫ (x : Space), G (ka g j) (PK g j) (sig s x) * φ (sig s (sig s x)) = … -/ simp only [Gsig, sigs]
    have p := p j; have z := Z3p p
    --> p : 0 < ka g j;  z : 0 < Z3 (ka g j)
    have := mul_le_mul_of_nonneg_left (poin n p (sig s (PK g j))) (by unfold kk kc; positivity : 0 ≤ kk g j)
    --> this : kk g j * ((∫ (x : Space), G (ka g j) (sig s (PK g j)) x * φ x ^ 2) * ∫ (x : Space), G (ka g j) (sig s (PK g j)) x) ≤ kk g j * ((∫ (x : Space), G (ka g j) (sig s (PK g j)) x * φ x) ^ 2 + ((∫ (x : Space), G (ka g j) (sig s (PK g j)) x * gr φ x) * ∫ (x : Space), G (ka g j) (sig s (PK g j)) x) / (2 * ka g j))
    rw [IG p, ← sub_nonneg] at this
    --> this : 0 ≤ kk g j * (… + … * Z3 (ka g j) / (2 * ka g j)) - kk g j * ((∫ (x : Space), G (ka g j) (sig s (PK g j)) x * φ x ^ 2) * Z3 (ka g j))
    rw [e, ← sub_nonneg]; refine this.trans_eq ?_
    unfold kk; field_simp; /-> ⊢ kc g j * ((ka g j * (∫ (x : Space), G (ka g j) (sig s (PK g j)) x * φ x) ^ 2 * 2 + Z3 (ka g j) * …) - ka g j * Z3 (ka g j) * 2 * ∫ (x : Space), G (ka g j) (sig s (PK g j)) x * φ x ^ 2) = kc g j * (ka g j * (∫ (x : Space), G (ka g j) (sig s (PK g j)) x * φ x) ^ 2 * 2 - Z3 (ka g j) * ((ka g j * 2 * ∫ (x : Space), G (ka g j) (sig s (PK g j)) x * φ x ^ 2) - ∫ (x : Space), G (ka g j) (sig s (PK g j)) x * gr φ x)) -/ ring
  simp only [sum_sub_distrib, ← sum_div] at this
  --> this : (∑ x ∈ range nK, ∑ x_1 ∈ range 2, kc g x * ka g x * ∫ (x_2 : Space), G (ka g x) (sig x_1 (PK g x)) x_2 * φ x_2 ^ 2) - (∑ i ∈ range nK, ∑ i_1 ∈ range 2, kc g i * ∫ (x : Space), G (ka g i) (sig i_1 (PK g i)) x * gr φ x) / 2 ≤ …
  rw [z3, if_pos rfl] at i0; /-> i0 : … ≤ 2 * (kh - 2 * ∑ j ∈ range nX, tE j * (1.6 / va (nS + j))) * ∫ (a : Space), gr φ a -/ linarith
end
section
open Numerics
variable [HF] {g p : ℕ} {φ : Space → ℝ}
lemma sgq (p) : sg p 0 = 1 ∨ sg p 0 = -1 := by unfold sg; /-> ⊢ (if p = 1 ∧ 0 < 2 then -1 else 1) = 1 ∨ (if p = 1 ∧ 0 < 2 then -1 else 1) = -1 -/ split_ifs <;> simp
def sy (p) (f : Space → ℝ) (x) := f x+sg p 0*f (sig 1 x)
def Par (p) (f : Space → ℝ) := ∀ x, f (sig 1 x) = sg p 0*f x
lemma psy (p f) : Par p (sy p f) := fun x => by obtain h | h := sgq p <;> simp [sy, h, add_comm]
lemma dsy (g p a) : Dec (sy p (FF g a)) := by unfold sy; /-> ⊢ Dec fun x => FF g a x + sg p 0 * FF g a (sig 1 x) -/ dec
def LC (g p n) (c : ℕ → ℝ) (f : ℕ → ℕ) (x) := ∑ i ∈ range n, c i*sy p (FF g (f i)) x
lemma dLC (g p n c f) : Dec (LC g p n c f) := by have := dsy; unfold LC; /-> this : ∀ (g p a : ℕ), Dec (sy p (FF g a))  ⊢ Dec fun x => ∑ i ∈ range n, c i * sy p (FF g (f i)) x -/ dec
macro_rules | `(tactic| dec0) => `(tactic| first | ap dsy | ap dLC)
lemma Isy (d : Dec φ) (h : Par p φ) (a) : ∫ x, sy p (FF g a) x*φ x = 2*sv g φ a := by
  rw [two_mul, sv, ip, sint (by dec)]; /-> ⊢ ∫ (x : Space), sy p (FF g a) x * φ x = ∫ (z : Space), FF g a z * φ z + FF g a (sig 1 z) * φ (sig 1 z) -/ exact icg fun x => by rw [h, sy]; /-> x : Space  ⊢ (FF g a x + sg p 0 * FF g a (sig 1 x)) * φ x = FF g a x * φ x + FF g a (sig 1 x) * (sg p 0 * φ x) -/ ring
def GP (g p w a b) := Gm g 0 w a b+sg p 0*Gm g 1 w a b
lemma IGP {w a b} (hg : g < 4) (hw : w < 4) (ha : a < nF) (hb : b < nF) : ∫ x, sy p (FF g a) x*(sy p (FF g b) x*WF g w x) = 2*GP g p w a b := by
  rw [Isy (by dec) fun x => by simp only [WFs, psy _ _ x, mul_assoc], GP, Gme hg two_pos hw ha hb, Gme hg one_lt_two hw ha hb, ← integral_const_mul, ← iadd (by dec) (by dec)]
  --> ⊢ 2 * sv g (fun x => sy p (FF g b) x * WF g w x) a = 2 * ∫ (x : Space), FF g a x * FF g b (sig 0 x) * WF g w x + sg p 0 * (FF g a x * FF g b (sig 1 x) * WF g w x)
  congr 1; /-> ⊢ sv g (fun x => sy p (FF g b) x * WF g w x) a = ∫ (x : Space), FF g a x * FF g b (sig 0 x) * WF g w x + sg p 0 * (FF g a x * FF g b (sig 1 x) * WF g w x) -/ exact icg fun x => by simp only [sy, sig0]; /-> x : Space  ⊢ FF g a x * ((FF g b x + sg p 0 * FF g b (sig 1 x)) * WF g w x) = FF g a x * FF g b x * WF g w x + … -/ ring
lemma ILC {n m f e} (hg : g < 4) (ha : ∀ i < n, f i < nF) (hb : ∀ i < m, e i < nF) (c y w) (hw : w < 4 := by simp) :
    ∫ x, LC g p n c f x*LC g p m y e x*WF g w x = 2*dot n c fun i => dot m y fun j => GP g p w (f i) (e j) := by
  simp only [LC, sum_mul_sum, ← dot_mul]; simp only [sum_mul]; ilin
  --> ⊢ ∑ x ∈ range n, ∑ i ∈ range m, ∫ (x_1 : Space), c x * sy p (FF g (f x)) x_1 * (y i * sy p (FF g (e i)) x_1) * WF g w x_1 = dot n c fun i => dot m y fun i_1 => 2 * GP g p w (f i) (e i_1)
  refine scg fun i h => ?_
  --> i : ℕ;  h : i < n
  --> ⊢ ∑ i_1 ∈ range m, ∫ (x : Space), c i * sy p (FF g (f i)) x * (y i_1 * sy p (FF g (e i_1)) x) * WF g w x = c i * (fun i => …) i
  simp only [dot, mul_sum]; refine scg fun j k => ?_
  --> j : ℕ;  k : j < m
  --> ⊢ ∫ (x : Space), c i * sy p (FF g (f i)) x * (y j * sy p (FF g (e j)) x) * WF g w x = c i * (y j * (2 * GP g p w (f i) (e j)))
  simp only [← IGP hg hw (ha i h) (hb j k), ← integral_const_mul]; /-> ⊢ … = ∫ (a : Space), c i * (y j * (sy p (FF g (f i)) a * (sy p (FF g (e j)) a * WF g w a))) -/ exact icg fun _ => by ring
lemma dcg {n x f e} (h : ∀ i < n, f i = e i) : dot n x f = dot n x e := scg fun i k => by rw [h i k]
lemma bM : ∀ i < nM, i < nF := by unfold nF; /-> ⊢ ∀ i < nM, i < nM + nU + nU -/ omega
lemma bU : ∀ i < nU, iU i < nF := by unfold nF iU; /-> ⊢ ∀ i < nU, nM + i < nM + nU + nU -/ omega
lemma bT : ∀ i < nU, iT i < nF := by unfold nF iT; /-> ⊢ ∀ i < nU, nM + nU + i < nM + nU + nU -/ omega
lemma bK : ∀ i < nK, iK i < nM := by unfold nM iK; /-> ⊢ ∀ i < nK, nP + nP + i < nP + nP + nK + nE -/ omega
lemma IT1 (hg : g < 4) (y) : ∫ x, LC g p nM y id x*LC g p nM y id x*WF g 0 x = 2*dot nM y fun a => dot nM y fun b => T1 g p a b := by
  refine (ILC hg bM bM y y 0).trans (congrArg _ (dcg fun a h => dcg fun b k => ?_))
  --> a : ℕ;  h : a < nM;  b : ℕ;  k : b < nM  ⊢ GP g p 0 a b = T1 g p a b
  have : 2*GP g p 0 a b = 2*GP g p 0 b a := by
    rw [← IGP hg four_pos (bM a h) (bM b k), ← IGP hg four_pos (bM b k) (bM a h)]; /-> ⊢ ∫ (x : Space), sy p (FF g a) x * (sy p (FF g b) x * WF g 0 x) = ∫ (x : Space), sy p (FF g b) x * (sy p (FF g a) x * WF g 0 x) -/ exact icg fun _ => by ring
  obtain l | l := le_total a b <;> simp [T1, S1, l, GP] at this ⊢; /-> l : a ≤ b;  this : Gm g 0 0 a b + sg p 0 * Gm g 1 0 a b = Gm g 0 0 b a + sg p 0 * Gm g 1 0 b a  ⊢ Gm g 0 0 a b + sg p 0 * Gm g 1 0 a b = Gm g 0 0 b a + sg p 0 * Gm g 1 0 b a -/ exact this
lemma T1s (g p a b) : T1 g p a b = T1 g p b a := by simp only [T1, max_comm, min_comm]
lemma RRe (a b) : RR g p a b = RF g p a b := by
  have e a b : dot nU (XX g p a) (GA g p b) = ∑ k ∈ range nU, WW g p a k*WW g p b k := by
    simp only [dot, XX, sum_mul]; rw [← sum_range_diag_flip]; refine scg fun k _ => ?_
    --> k : ℕ;  x✝ : k < nU
    --> ⊢ ∑ k_1 ∈ range (k + 1), WW g p a (k_1 + (k - k_1)) * ZT g p k_1 (k_1 + (k - k_1)) * GA g p b k_1 = WW g p a k * WW g p b k
    rw [WW.eq_1 g p b, mul_sum]; /-> ⊢ … = ∑ i ∈ range (k + 1), WW g p a k * (GA g p b i * Zd g p k i) -/ exact scg fun i _ => by rw [Nat.add_sub_cancel' (by omega), ZT]; /-> i : ℕ;  x✝ : i < k + 1  ⊢ WW g p a k * Zd g p k i * GA g p b i = WW g p a k * (GA g p b i * Zd g p k i) -/ ring
  have : RF g p b a = RF g p a b := by
    simp only [RF, T1s g p a, eq_comm (a := a), min_comm a b]; congr 1
    --> ⊢ ∑ i ∈ range nU, XX g p b i * MX g p a i = ∑ i ∈ range nU, XX g p a i * MX g p b i
    simp only [MX, ← dot.eq_1, dot_sub, dot_mul]; rw [e, e, dot_comm]
    --> ⊢ (dot nU (XX g p a) fun j => dot nU (XX g p b) fun x => MS g p x j) - 2 * ∑ k ∈ range nU, WW g p b k * WW g p a k = (dot nU (XX g p a) fun i => dot nU (XX g p b) (MS g p i)) - 2 * ∑ k ∈ range nU, WW g p a k * WW g p b k
    simp +unfoldPartialApp only [mul_comm (WW g p a _), MS, add_comm]
  obtain l | l := le_total a b <;> simp [RR, RT, l, this]
lemma alg (g p y) : ∃ c z, (∀ s, dot nM y s = dot nM z s+∑ j ∈ range nK, dot nU c (T3 g p · j)*kk g j*s (iK j)) ∧
    (dot nM z fun a => dot nM z fun b => T1 g p a b)-2*(dot nU c fun i => dot nM z fun a => T2 g p i a)+(dot nU c fun i => dot nU c fun k => T4 g p i k)
    +BB*∑ j ∈ range nK, dot nU c (T3 g p · j)*kk g j*dot nU c (T3 g p · j) ≤ dot nM y fun a => dot nM y fun b => RR g p a b := by
  obtain ⟨c,hc⟩ : ∃ c : ℕ → ℝ, ∀ i, dot nM y (XX g p · i) = c i := ⟨_, fun _ => rfl⟩
  obtain ⟨k,hk⟩ : ∃ k : ℕ → ℝ, ∀ j, dot nU c (T3 g p · j)*kk g j = k j := ⟨_, fun _ => rfl⟩
  obtain ⟨z,hz⟩ : ∃ z, ∀ s, dot nM z s = dot nM y s-dot nK k fun j => s (iK j) := by
    refine ⟨fun a => y a-∑ j ∈ range nK, if iK j = a then k j else 0, fun s => ?_⟩
    --> s : ℕ → ℝ  ⊢ dot nM (fun a => y a - ∑ j ∈ range nK, if iK j = a then k j else 0) s = …
    simp only [dot, sub_mul, sum_sub_distrib, sum_mul]; rw [sum_comm]; congr 1; /-> ⊢ ∑ y ∈ range nK, ∑ x ∈ range nM, (if iK y = x then k y else 0) * s x = ∑ x ∈ range nK, k x * s (iK x) -/ exact scg fun j h => by simp [bK j h]
  refine ⟨c, z, fun s => by simp only [hk, hz]; simp [dot], ?_⟩
  --> ⊢ ((((dot nM z fun a => dot nM z fun b => T1 g p a b) - 2 * dot nU c fun i => dot nM z fun a => T2 g p i a) + dot nU c fun i => dot nU c fun k => T4 g p i k) + BB * ∑ j ∈ range nK, (dot nU c fun x => T3 g p x j) * kk g j * dot nU c fun x => T3 g p x j) ≤ dot nM y fun a => dot nM y fun b => RR g p a b
  have g1 a : dot nU c (GA g p a) = dot nU c (T2 g p · a)+dot nK k fun j => T1 g p (iK j) a := by
    unfold GA; simp only [dot_add, dot_sum, dot_mul', KA, hk, TK]; /-> ⊢ (dot nU c fun i => T2 g p i a) + ∑ x ∈ range nK, k x * T1 g p (iK x) a = (dot nU c fun i => T2 g p i a) + dot nK k fun j => T1 g p (iK j) a -/ rfl
  have g2 l : dot nU c (MA g p · l) = dot nU c (T4 g p · l)+dot nK k fun j => KB g p l j := by
    simp only [MA, dot_add, dot_sum, dot_mul', KA, hk]; /-> ⊢ (dot nU c fun i => T4 g p i l) + ∑ x ∈ range nK, k x * KB g p l x = (dot nU c fun i => T4 g p i l) + dot nK k fun j => KB g p l j -/ rfl
  have g3 : 0 ≤ dot nM y fun a => dot nM y fun b => if a = b then |dl0 g p (min a b)| else 0 :=
    sum_nonneg fun a h => by simp [dot, mem_range.1 h]; /-> a : ℕ;  h : a ∈ range nM  ⊢ 0 ≤ y a * (y a * |dl0 g p a|) -/ linarith [mul_nonneg (sq_nonneg (y a)) (abs_nonneg (dl0 g p a))]
  simp +unfoldPartialApp only [RRe, RF, MX, dot_add, dot_sum, dot_sub, dot_mul, dot_mul', hc, hk, hz]
  simp +unfoldPartialApp only [← dot.eq_1 nU c, ← dot.eq_1 nK k, MS, dot_add, dot_sub, dot_mul]
  rw [dot_comm nU c nU c (MA g p), dot_comm nU c nU c (T4 g p)]
  simp +unfoldPartialApp only [g1, g2, KB, dot_add, dot_mul, dot_comm nU c nM y, dot_comm nU c nK k, dot_comm nK k nM y]
  have : (dot nM y fun a => dot nK k fun j => T1 g p a (iK j)) = dot nM y fun a => dot nK k fun j => T1 g p (iK j) a := dcg fun _ _ => dcg fun _ _ => T1s ..
  linarith [dot_comm nK k nK k fun i j => T1 g p (iK i) (iK j)]
def Lo (g φ) := kh*(∫ x, gr φ x)+∫ x, (Vs g x+Vt g x+BB)*φ x^2
lemma BBp : 0 < BB := Real.exp_pos _
lemma grl {u} (n : Nice φ) (m : Nice u) (c : ℝ) : ∫ x, gr (fun x => φ x+c*u x) x = (∫ x, gr φ x)+2*c*(∑ d, ∫ x, pd d u x*pd d φ x)+c^2*∑ d, ∫ x, pd d u x*pd d u x := by
  rw [icg (g := fun x => gr φ x+2*c*∑ d, pd d u x*pd d φ x+c^2*∑ d, pd d u x*pd d u x) fun x => by simp only [gr, n.pdl m, Fin.sum_univ_three]; ring]; /-> ⊢ ∫ (x : Space), gr φ x + 2 * c * ∑ d, pd d u x * pd d φ x + c ^ 2 * ∑ d, pd d u x * pd d u x ∂volume = … -/ ilin
lemma svl {u} (n : Dec φ) (m : Dec u) (c : ℝ) (a) : sv g (fun x => φ x+c*u x) a = sv g φ a+c*sv g u a := by
  simp only [sv, ip, mul_add, mul_left_comm _ c]; /-> ⊢ ∫ (x : Space), FF g a x * φ x + c * (FF g a x * u x) = (∫ (x : Space), FF g a x * φ x) + c * ∫ (x : Space), FF g a x * u x -/ ilin
lemma dual (hg : g < 4) (n : Nice φ) (h : Par p φ) (y) : 2*BB*dot nM y (sv g φ)-(dot nM y fun a => dot nM y fun b => RR g p a b) ≤ BB*(Lo g φ/2+NK g (sv g φ)) := by
  obtain ⟨c,z,e1,e2⟩ := alg g p y
  --> c z : ℕ → ℝ
  --> e1 : ∀ (s : ℕ → ℝ), dot nM y s = dot nM z s + ∑ j ∈ range nK, (dot nU c fun x => T3 g p x j) * kk g j * s (iK j)
  --> e2 : ((((dot nM z fun a => dot nM z fun b => T1 g p a b) - 2 * dot nU c fun i => dot nM z fun a => T2 g p i a) + dot nU c fun i => dot nU c fun k => T4 g p i k) + BB * ∑ j ∈ range nK, (dot nU c fun x => T3 g p x j) * kk g j * dot nU c fun x => T3 g p x j) ≤ dot nM y fun a => dot nM y fun b => RR g p a b
  have K : Kin (LC g p nU c iU) (LC g p nU c iT) := .sum (fun i h => (kinU g h).lin (kinU g h).sg _) c
  have pu : Par p (LC g p nU c iU) := fun x => by simp only [LC, psy _ _ x, mul_sum, mul_left_comm]
  have a := apri hg (n.lin K.1 (-1))
  --> a : ∫ (x : Space), Vg g nS nX tE x * (φ x + -1 * LC g p nU c iU x) ^ 2 ≤ ((kh * ∫ (x : Space), gr (fun x => φ x + -1 * LC g p nU c iU x) x) + ∫ (x : Space), Vs g x * (φ x + -1 * LC g p nU c iU x) ^ 2) + ∑ s ∈ range 2, NK g (sv g fun x => φ (sig s x) + -1 * LC g p nU c iU (sig s x))
  have e3 : ∑ s ∈ range 2, NK g (sv g fun x => φ (sig s x)+-1*LC g p nU c iU (sig s x)) = 2*NK g (sv g φ)-4*∑ j ∈ range nK, dot nU c (T3 g p · j)*kk g j*sv g φ (iK j)+2*∑ j ∈ range nK, dot nU c (T3 g p · j)*kk g j*dot nU c (T3 g p · j) := by
    simp only [s2, NK, mul_sum, ← sum_add_distrib, ← sum_sub_distrib]; refine scg fun j k => ?_
    --> j : ℕ;  k : j < nK
    --> ⊢ sv g (fun x => φ (sig 0 x) + -1 * LC g p nU c iU (sig 0 x)) (iK j) * (sv g (fun x => φ (sig 0 x) + -1 * LC g p nU c iU (sig 0 x)) (iK j) * kk g j) + sv g (fun x => φ (sig 1 x) + -1 * LC g p nU c iU (sig 1 x)) (iK j) * (sv g (fun x => φ (sig 1 x) + -1 * LC g p nU c iU (sig 1 x)) (iK j) * kk g j) = 2 * (sv g φ (iK j) * (sv g φ (iK j) * kk g j)) - 4 * (… * sv g φ (iK j)) + 2 * (… * dot nU c fun x => T3 g p x j)
    have : sv g (LC g p nU c iU) (iK j) = dot nU c (T3 g p · j) := by
      simp only [sv, ip, LC, mul_sum, mul_left_comm _ (c _)]; ilin; refine dcg fun i l => mul_left_cancel₀ two_ne_zero ?_
      --> i : ℕ;  l : i < nU  ⊢ 2 * ∫ (a : Space), FF g (iK j) a * sy p (FF g (iU i)) a = 2 * T3 g p i j
      refine (Isy (dsy ..) (psy _ _) _).symm.trans (.trans ?_ (IGP hg four_pos (bU i l) (bM _ (bK j k))))
      --> ⊢ ∫ (x : Space), sy p (FF g (iK j)) x * sy p (FF g (iU i)) x = ∫ (x : Space), sy p (FF g (iU i)) x * (sy p (FF g (iK j)) x * WF g 0 x)
      simp [WF, mul_comm]
    have q {f} (h : Par p f) a : sv g (fun x => f (sig 1 x)) a = sg p 0*sv g f a := by simp only [sv, ip, h _, mul_left_comm _ (sg ..), integral_const_mul]
    rw [svl n.d.sg K.1.d.sg, svl n.d.sg K.1.d.sg, q h, q pu]; simp only [sig0, this]
    --> ⊢ (sv g (fun x => φ x) (iK j) + -1 * dot nU c fun x => T3 g p x j) * ((sv g (fun x => φ x) (iK j) + -1 * dot nU c fun x => T3 g p x j) * kk g j) + (sg p 0 * sv g φ (iK j) + -1 * (sg p 0 * dot nU c fun x => T3 g p x j)) * ((sg p 0 * sv g φ (iK j) + -1 * (sg p 0 * dot nU c fun x => T3 g p x j)) * kk g j) = …
    obtain h | h := sgq p <;> rw [h] <;> ring
  rw [e3, grl n K.1] at a
  --> a : … ≤ (kh * (((∫ (x : Space), gr φ x) + 2 * -1 * ∑ d, ∫ (x : Space), pd d (LC g p nU c iU) x * pd d φ x) + (-1) ^ 2 * ∑ d, ∫ (x : Space), pd d (LC g p nU c iU) x * pd d (LC g p nU c iU) x) + …) + (2 * NK g (sv g φ) - 4 * ∑ j ∈ range nK, (dot nU c fun x => T3 g p x j) * kk g j * sv g φ (iK j) + 2 * ∑ j ∈ range nK, (dot nU c fun x => T3 g p x j) * kk g j * dot nU c fun x => T3 g p x j)
  have e4 : ∫ x, LC g p nM z id x*φ x = 2*dot nM z (sv g φ) := by
    simp only [LC, sum_mul, mul_assoc]; ilin; simp only [Isy n.d h]; /-> ⊢ ∑ x ∈ range nM, z x * (2 * sv g φ (id x)) = 2 * dot nM z (sv g φ) -/ exact dot_mul ..
  have l x : let u := LC g p nU c iU x; let t := LC g p nU c iT x; let v := LC g p nM z id x
      2*BB*(v*φ x)-(v*v*WF g 0 x-2*(t*v*WF g 0 x+u*v*WF g 1 x)+t*t*WF g 0 x+2*(t*u*WF g 1 x)+u*u*WF g 2 x+BB*(t*u*WF g 0 x+u*u*WF g 1 x+u*u*WF g 3 x)) ≤
      BB*((Vs g x+Vt g x+BB)*φ x^2-Vs g x*(φ x+-1*u)^2+Vg g nS nX tE x*(φ x+-1*u)^2+2*(t*φ x)-t*u) := by
    intro u t v
    --> u t v : ℝ
    --> ⊢ 2 * BB * (v * φ x) - (v * v * WF g 0 x - 2 * (t * v * WF g 0 x + u * v * WF g 1 x) + t * t * WF g 0 x + 2 * (t * u * WF g 1 x) + u * u * WF g 2 x + BB * (t * u * WF g 0 x + u * u * WF g 1 x + u * u * WF g 3 x)) ≤ BB * ((Vs g x + Vt g x + BB) * φ x ^ 2 - Vs g x * (φ x + -1 * u) ^ 2 + Vg g nS nX tE x * (φ x + -1 * u) ^ 2 + 2 * (t * φ x) - t * u)
    have : 0 ≤ Vt g x*φ x^2+Vg g nS nX tE x*(φ x-u)^2+Vg g nS nX tU x*u^2 := by
      simp only [Vg, sum_mul, ← sum_add_distrib]; refine sum_nonneg fun j _ => sum_nonneg fun s _ => ?_
      --> j : ℕ;  x✝¹ : j ∈ range nX;  s : ℕ;  x✝ : s ∈ range 2
      --> ⊢ 0 ≤ vc (nS + j) * G (va (nS + j)) (sig s (Nu g (vn (nS + j)))) x * φ x ^ 2 + tE j * G (va (nS + j)) (sig s (Nu g (vn (nS + j)))) x * (φ x - u) ^ 2 + tU j * G (va (nS + j)) (sig s (Nu g (vn (nS + j)))) x * u ^ 2
      have := Gpos (va (nS+j)) (sig s (Nu g (vn (nS+j)))) x
      --> this : 0 < G (va (nS + j)) (sig s (Nu g (vn (nS + j)))) x
      grw [← neg_abs_le (vc (nS+j))]
      --> ⊢ 0 ≤ -|vc (nS + j)| * … * φ x ^ 2 + … + …
      refine (by positivity : 0 ≤ |vc (nS+j)| *G (va (nS+j)) (sig s (Nu g (vn (nS+j)))) x*(Real.exp (lvl j)*(φ x-u)-u)^2/Real.exp (lvl j)).trans_eq ?_
      --> ⊢ |vc (nS + j)| * … * (Real.exp (lvl j) * (φ x - u) - u) ^ 2 / Real.exp (lvl j) = -|vc (nS + j)| * … * φ x ^ 2 + tE j * … * (φ x - u) ^ 2 + tU j * G (va (nS + j)) (sig s (Nu g (vn (nS + j)))) x * u ^ 2
      unfold tE tU; field_simp; /-> ⊢ |vc (nS + j)| * … = |vc (nS + j)| * (Real.exp (lvl j) * (-φ x ^ 2 + (φ x - u) ^ 2 * (1 + Real.exp (lvl j))) + u ^ 2 * (Real.exp (lvl j) + 1)) -/ ring
    simp only [WF, Nat.reduceEqDiff, if_true, if_false]
    --> ⊢ 2 * BB * (v * φ x) - (v * v * 1 - 2 * (t * v * 1 + u * v * Vs g x) + t * t * 1 + 2 * (t * u * Vs g x) + u * u * Vs g x ^ 2 + BB * (t * u * 1 + u * u * Vs g x + u * u * Vg g nS nX tU x)) ≤ …
    linarith [mul_nonneg BBp.le this, sq_nonneg (BB*φ x+t+Vs g x*u-v)]
  have i := imono (μ := volume) l (by dec) (by dec)
  clear l; ilin at i
  rw [e4, IT1 hg, ILC (e := id) hg bT bM c z 0, ILC (e := id) hg bU bM c z 1, ILC hg bT bT c c 0, ILC hg bT bU c c 1, ILC hg bT bU c c 0, ILC hg bU bU c c 1, ILC hg bU bU c c 2, ILC hg bU bU c c 3, ← K.2.2 _ n, ← K.2.2 _ K.1] at i
  simp only [GP, T2, T4, S2, S4, dot_add, dot_mul, id] at i e2
  rw [e1, Lo]; /-> ⊢ (2 * BB * (dot nM z (sv g φ) + ∑ j ∈ range nK, (dot nU c fun x => T3 g p x j) * kk g j * sv g φ (iK j)) - …) ≤ BB * (((kh * ∫ (x : Space), gr φ x) + ∫ (x : Space), (Vs g x + Vt g x + BB) * φ x ^ 2) / 2 + NK g (sv g φ)) -/ linear_combination i/2+e2+(mul_le_mul_of_nonneg_left a BBp.le)/2
lemma psdd {n m} (h : psd n m) (x) : 0 ≤ dot n x fun a => dot n x fun b => m a b := by
  simpa only [dot, mul_sum, mul_assoc, mul_comm (m _ _)] using h x
lemma onto (hg : g < 4) (hp : p < 2) (s : ℕ → ℝ) : ∃ x, ∀ b < nM, dot nM x (RR g p · b) = s b := by
  let M : Matrix (Fin nM) (Fin nM) ℝ := .of fun a b => RR g p a b
  let e (x : Fin nM → ℝ) a := if h : a < nM then x ⟨a,h⟩ else 0
  have k x (b : Fin nM) : dot nM (e x) (RR g p · b) = M.vecMulLinear x b := by simp [dot, sum_range, e, M, Matrix.vecMul, dotProduct]
  obtain ⟨x,h⟩ := LinearMap.surjective_of_injective (f := M.vecMulLinear) ((injective_iff_map_eq_zero _).2 fun x h => by
    --> x : Fin nM → ℝ;  h : M.vecMulLinear x = 0  ⊢ x = 0
    have := psdd (fInv g hg p hp) (e x)
    --> this : 0 ≤ dot nM (e x) fun a => dot nM (e x) fun b => RR g p a b - if a = b then 1e-30 else 0
    rw [dot_comm] at this; simp only [dot_sub] at this
    --> this : 0 ≤ (dot nM (e x) fun i => dot nM (e x) fun i_1 => RR g p i_1 i) - dot nM (e x) fun i => dot nM (e x) fun i_1 => if i_1 = i then 1e-30 else 0
    rw [dcg (e := 0) fun b l => (k x ⟨b,l⟩).trans (congrFun h _), sub_nonneg] at this
    --> this : (dot nM (e x) fun i => dot nM (e x) fun i_1 => if i_1 = i then 1e-30 else 0) ≤ dot nM (e x) 0
    simp only [dot, mul_ite, mul_zero, sum_ite_eq'] at this
    --> this : (∑ x_1 ∈ range nM, if x_1 ∈ range nM then e x x_1 * (e x x_1 * 1e-30) else 0) ≤ ∑ i ∈ range nM, e x i * 0 i
    simp [sum_range, e, ← mul_assoc, ← sum_mul] at this
    --> this : (∑ i, x i * x i) * 1e-30 ≤ 0
    exact dotProduct_self_eq_zero.1 (le_antisymm (by unfold dotProduct; linarith) (sum_nonneg fun _ _ => mul_self_nonneg _))) (s ·)
  --> x : Fin nM → ℝ;  h : M.vecMulLinear x = fun x => s ↑x
  exact ⟨e x, fun b l => (k x ⟨b,l⟩).trans (congrFun h _)⟩
lemma onep (hg : g < 4) (hp : p < 2) (n : Nice φ) (h : Par p φ) : NL (sv g φ) ≤ Lo g φ/2+2*∑ j ∈ range nO, dot nM (oq g p j) (sv g φ)^2 := by
  obtain ⟨x,e⟩ := onto hg hp (sv g φ)
  --> x : ℕ → ℝ;  e : ∀ b < nM, (dot nM x fun x => RR g p x b) = sv g φ b
  have a := dual hg n h fun a => BB*x a
  --> a : (2 * BB * dot nM (fun a => BB * x a) (sv g φ) - dot nM (fun a => BB * x a) fun a => dot nM (fun a => BB * x a) fun b => RR g p a b) ≤ BB * (Lo g φ / 2 + NK g (sv g φ))
  have k f : dot nM (fun a => BB*x a) f = BB*dot nM x f := by simp only [dot, mul_sum, mul_assoc]
  simp only [k, dot_mul] at a; rw [dot_comm, dcg e] at a
  --> a : 2 * BB * (BB * dot nM x (sv g φ)) - BB * (BB * dot nM x (sv g φ)) ≤ BB * (Lo g φ / 2 + NK g (sv g φ))
  have b := psdd (fFin g hg p hp) x
  --> b : 0 ≤ dot nM x fun a => dot nM x fun b => BB * RR g p a b + 2 * ∑ j ∈ range nO, Y3 g p a j * Y3 g p b j - ∑ c ∈ range nP, RR g p a c * Y1 g p b c - ∑ j ∈ range nK, RR g p a (iK j) * Y2 g p b j
  simp only [Y1, Y2, Y3, dot_add, dot_sub, dot_sum, dot_mul, dot_mul'] at b
  rw [dot_comm, dcg e] at b
  have e0 c (h : c ∈ range nM) := e c (mem_range.1 h)
  --> e0 : ∀ c ∈ range nM, (dot nM x fun x => RR g p x c) = sv g φ c
  have e1 c (h : c ∈ range nP) := e c (by simp [nM] at h ⊢; /-> c : ℕ;  h : c < nP  ⊢ c < nP + nP + nK + nE -/ omega)
  --> e1 : ∀ c ∈ range nP, (dot nM x fun x => RR g p x c) = sv g φ c
  have e2 c (h : c ∈ range nP) := e (nP+c) (by simp [nM] at h ⊢; /-> c : ℕ;  h : c < nP  ⊢ nP + c < nP + nP + nK + nE -/ omega)
  --> e2 : ∀ c ∈ range nP, (dot nM x fun x => RR g p x (nP + c)) = sv g φ (nP + c)
  have e3 c h := e _ (bK c (mem_range.1 h))
  --> e3 : ∀ c ∈ range nK, (dot nM x fun x => RR g p x (iK c)) = sv g φ (iK c)
  simp +contextual only [e0, e1, e2, e3, ← pow_two] at b
  --> b : 0 ≤ BB * dot nM x (sv g φ) + 2 * ∑ x ∈ range nO, (∑ x_1 ∈ range nM, oq g p x x_1 * sv g φ x_1) ^ 2 - ∑ x ∈ range nP, sv g φ x * (sv g φ (nP + x) + sv g φ x * dd x) - ∑ x ∈ range nK, sv g φ (iK x) * (sv g φ (iK x) * kk g x)
  refine le_of_mul_le_mul_left ?_ BBp
  --> ⊢ BB * NL (sv g φ) ≤ BB * (Lo g φ / 2 + 2 * ∑ j ∈ range nO, dot nM (oq g p j) (sv g φ) ^ 2)
  simp only [dot, NK, NL] at a b ⊢
  --> a : 2 * BB * (BB * ∑ i ∈ range nM, x i * sv g φ i) - BB * (BB * ∑ i ∈ range nM, x i * sv g φ i) ≤ BB * (Lo g φ / 2 + ∑ j ∈ range nK, sv g φ (iK j) * (sv g φ (iK j) * kk g j))
  --> b : 0 ≤ BB * ∑ i ∈ range nM, x i * sv g φ i + … - … - …
  --> ⊢ BB * ∑ a ∈ range nP, sv g φ a * (sv g φ (nP + a) + sv g φ a * dd a) ≤ BB * (Lo g φ / 2 + 2 * ∑ j ∈ range nO, (∑ i ∈ range nM, oq g p j i * sv g φ i) ^ 2)
  linear_combination a+mul_le_mul_of_nonneg_left b BBp.le
def oF (g t) := LC g (t%2) nM (oq g (t%2) (t/2)) id
lemma one (hg : g < 4) (n : Nice φ) : ∑ s ∈ range 2, NL (sv g fun x => φ (sig s x)) ≤ Lo g φ+∑ t ∈ range (2*nO), ip (oF g t) φ*ip (oF g t) φ := by
  have a p hp := onep hg hp (n.lin n.sg (sg p 0)) (psy p φ)
  --> a : ∀ p < 2, NL (sv g fun x => φ x + sg p 0 * φ (sig 1 x)) ≤ (Lo g fun x => φ x + sg p 0 * φ (sig 1 x)) / 2 + 2 * ∑ j ∈ range nO, dot nM (oq g p j) (sv g fun x => φ x + sg p 0 * φ (sig 1 x)) ^ 2
  have d := n.d
  --> d : Dec φ
  have e p : (sv g fun x => φ x+sg p 0*φ (sig 1 x)) = _ := funext (svl d d.sg _)
  --> e : ∀ (p : ℕ), (sv g fun x => φ x + sg p 0 * φ (sig 1 x)) = fun x => sv g φ x + sg p 0 * sv g (fun x => φ (sig 1 x)) x
  have e1 : ∑ p ∈ range 2, NL (sv g fun x => φ x+sg p 0*φ (sig 1 x)) = 2*∑ s ∈ range 2, NL (sv g fun x => φ (sig s x)) := by
    simp only [e, s2]; simp only [NL, sig0, ← sum_add_distrib, mul_sum]; exact scg fun _ _ => by simp [sg]; /-> x✝ : x✝¹ < nP  ⊢ (long) -/ ring
  have e2 : ∑ p ∈ range 2, (Lo g fun x => φ x+sg p 0*φ (sig 1 x)) = 4*Lo g φ := by
    have u : ∑ d, ∫ x, pd d (fun x => φ (sig 1 x)) x*pd d (fun x => φ (sig 1 x)) x = ∫ x, gr φ x := by
      unfold gr; ilin; refine sum_congr rfl fun d _ => ?_
      --> d : Fin 3;  x✝ : d ∈ univ
      --> ⊢ ∫ (x : Space), pd d (fun x => φ (sig 1 x)) x * pd d (fun x => φ (sig 1 x)) x = ∫ (x : Space), pd d φ x ^ 2
      rw [← (isig 1).int]; simp only [(pds n).2, sigs]; /-> ⊢ ∫ (x : Space), sg 1 ↑d * pd d φ x * (sg 1 ↑d * pd d φ x) = ∫ (x : Space), pd d φ x ^ 2 -/ exact icg fun x => by unfold sg; /-> x : Space  ⊢ (if 1 = 1 ∧ ↑d < 2 then -1 else 1) * pd d φ x * ((if 1 = 1 ∧ ↑d < 2 then -1 else 1) * pd d φ x) = pd d φ x ^ 2 -/ split_ifs <;> ring
    have v : ∑ p ∈ range 2, ∫ x, (Vs g x+Vt g x+BB)*(φ x+sg p 0*φ (sig 1 x))^2 = 2*(2*∫ x, (Vs g x+Vt g x+BB)*φ x^2) := by
      rw [two_mul (∫ x, _), sint (by dec), ← integral_const_mul, ← isum (by dec)]
      --> ⊢ ∫ (x : Space), ∑ i ∈ range 2, (Vs g x + Vt g x + BB) * (φ x + sg i 0 * φ (sig 1 x)) ^ 2 = ∫ (a : Space), 2 * ((Vs g a + Vt g a + BB) * φ a ^ 2 + (Vs g (sig 1 a) + Vt g (sig 1 a) + BB) * φ (sig 1 a) ^ 2)
      exact icg fun x => by simp [s2, sg, Vgs]; /-> x : Space  ⊢ (Vs g x + Vt g x + BB) * (φ x + φ (sig 1 x)) ^ 2 + (Vs g x + Vt g x + BB) * (φ x + -φ (sig 1 x)) ^ 2 = 2 * ((Vs g x + Vt g x + BB) * φ x ^ 2 + (Vg g 0 nS vc x + Vg g nS nX (fun j => vc (nS + j)) x + BB) * φ (sig 1 x) ^ 2) -/ ring
    simp only [Lo, sum_add_distrib, v, grl n n.sg, u]; simp [s2, sg]; /-> ⊢ kh * (((∫ (x : Space), gr φ x) + 2 * ∑ d, ∫ (x : Space), pd d (fun x => φ (sig 1 x)) x * pd d φ x) + ∫ (x : Space), gr φ x) + kh * ((∫ (x : Space), gr φ x) + -(2 * ∑ d, ∫ (x : Space), pd d (fun x => φ (sig 1 x)) x * pd d φ x) + ∫ (x : Space), gr φ x) + 2 * (2 * ∫ (x : Space), (Vs g x + Vt g x + BB) * φ x ^ 2) = 4 * ((kh * ∫ (x : Space), gr φ x) + ∫ (x : Space), (Vs g x + Vt g x + BB) * φ x ^ 2) -/ ring
  have e3 t : ip (oF g t) φ = dot nM (oq g (t%2) (t/2)) (sv g fun x => φ x+sg (t%2) 0*φ (sig 1 x)) := by
    simp only [e, ip, oF, LC, sy, sum_mul, add_mul, mul_assoc]; ilin; refine dcg fun a _ => ?_
    --> a : ℕ;  x✝ : a < nM
    --> ⊢ (∫ (x : Space), FF g (id a) x * φ x) + sg (t % 2) 0 * ∫ (a_1 : Space), FF g (id a) (sig 1 a_1) * φ a_1 = sv g φ a + sg (t % 2) 0 * sv g (fun x => φ (sig 1 x)) a
    congr 2; rw [← (isig 1).int]; simp only [sigs]; /-> ⊢ ∫ (x : Space), FF g (id a) x * φ (sig 1 x) = sv g (fun x => φ (sig 1 x)) a -/ rfl
  have := sle a
  --> this : ∑ i ∈ range 2, NL (sv g fun x => φ x + sg i 0 * φ (sig 1 x)) ≤ ∑ i ∈ range 2, ((Lo g fun x => φ x + sg i 0 * φ (sig 1 x)) / 2 + 2 * ∑ j ∈ range nO, dot nM (oq g i j) (sv g fun x => φ x + sg i 0 * φ (sig 1 x)) ^ 2)
  rw [sum_add_distrib, ← sum_div, ← mul_sum, e1, e2, sum_comm, ← flat2] at this
  --> this : 2 * ∑ s ∈ range 2, NL (sv g fun x => φ (sig s x)) ≤ 4 * Lo g φ / 2 + 2 * ∑ t ∈ range (2 * nO), dot nM (oq g (t % 2) (t / 2)) (sv g fun x => φ x + sg (t % 2) 0 * φ (sig 1 x)) ^ 2
  simp only [e3, ← pow_two]; /-> ⊢ … ≤ Lo g φ + ∑ x ∈ range (2 * nO), dot nM (oq g (x % 2) (x / 2)) (sv g fun x_1 => φ x_1 + sg (x % 2) 0 * φ (sig 1 x_1)) ^ 2 -/ linarith
lemma elec (hg : g < 4) : EnergyAtLeast 18 9 (nucs g) (min (Eel g) 0) := by
  obtain ⟨l,h⟩ := pot g
  --> l : ℕ → ℝ
  --> h : ∀ (X : Cf), (∀ (i j : Fin 18), i ≠ j → X i ≠ X j) → (∀ (i : Fin 18) (c : ℕ), X i ≠ sig (c / 2) (Nu g (c % 2))) → ∀ (p : ℝ) (Y : ℕ → ℕ → ℝ), (∑ i, (Vs g (X i) + Vt g (X i) + (BB + 2 * bb)) - JJ g) * p ^ 2 ≤ (potential (nucs g) X + ∑ c ∈ range 4, rE (c % 2) * ∑ i, (‖X i - sig (c / 2) (Nu g (c % 2))‖ ^ 2)⁻¹) * p ^ 2 + ∑ s ∈ range 2, (Half nf (fun a x => fF a (io g s x)) l X p (Y s) + (∑ k ∈ range nf, Y s k ^ 2) / 2)
  refine many (no := 2*nO) (o := oF g) (V := fun x => Vs g x+Vt g x+(BB+2*bb)) (fun _ => l) (fun s m => (iio g s).dc (duv 0 m)) (fun s m => (iio g s).dc (duv 1 m)) (fun s m => (iio g s).dc (dfF m))
    (fun _ => dLC ..) (by tmp) (fun c => rE0 (c%2)) contr h (fun φ n => ?_) (sub_le_sub_left (sle fun t _ => ?_) _)
  --> φ : Space → ℝ;  n : Nice φ
  --> ⊢ (∑ s ∈ range 2, Nq nR nf Cm Dm (fun m x => uv 0 m (io g s x)) (fun m x => uv 1 m (io g s x)) (fun m x => fF m (io g s x)) fun a b => ip a φ * ip b φ) ≤ (((1 / 2 - 4 * ∑ c ∈ range 4, rE (c % 2)) * ∫ (x : Space), gr φ x) + ∫ (x : Space), (Vs g x + Vt g x + (BB + 2 * bb)) * φ x ^ 2) + ∑ j ∈ range (2 * nO), ip (oF g j) φ * ip (oF g j) φ
  · have e s : NL (fun a => ip (fun x => pF a (io g s x)) φ) = NL (sv g fun x => φ (sig s x)) := by
      have k a (h : a < nP+nP) : ip (fun x => pF a (io g s x)) φ = sv g (fun x => φ (sig s x)) a := by
        rw [ip, ← (isig s).int]; /-> ⊢ ∫ (x : Space), pF a (io g s (sig s x)) * φ (sig s x) = sv g (fun x => φ (sig s x)) a -/ simp only [sv, ip, FFp g h, io, sigs]
      exact scg fun a _ => by simp only [k a (by omega), k (nP+a) (by omega)]
    grw [sle fun s _ => loc1 (iio g s) n.d]; simp only [e]; grw [sum_add_distrib, one hg n]
    --> ⊢ Lo g φ + ∑ t ∈ range (2 * nO), ip (oF g t) φ * ip (oF g t) φ + ∑ x ∈ range 2, bb * ip φ φ ≤ …
    rw [icg (f := fun x => (Vs g x+Vt g x+(BB+2*bb))*φ x^2) (g := fun x => (Vs g x+Vt g x+BB)*φ x^2+2*bb*(φ x*φ x)) fun _ => by ring]; ilin
    --> ⊢ … ≤ … + (∫ (x : Space), (Vs g x + Vt g x + BB) * φ x ^ 2 ∂volume + 2 * bb * ∫ (a : Space), φ a * φ a ∂volume) + ∑ t ∈ range (2 * nO), ip (oF g t) φ * ip (oF g t) φ
    simp only [Lo, kh, sum_range_succ, sum_range_zero, Nat.reduceMod, ip]; linarith
  --> t : ℕ;  x✝ : t < 2 * nO  ⊢ 2 * ip (oF g t) (oF g t) ≤ 4 * oo g (t % 2) (t / 2)
  · have := IT1 (p := t%2) hg (oq g (t%2) (t/2))
    --> this : ∫ (x : Space), LC g (t % 2) nM (oq g (t % 2) (t / 2)) id x * LC g (t % 2) nM (oq g (t % 2) (t / 2)) id x * WF g 0 x = 2 * dot nM (oq g (t % 2) (t / 2)) fun a => dot nM (oq g (t % 2) (t / 2)) fun b => T1 g (t % 2) a b
    simp only [WF, if_true, mul_one] at this
    --> this : ∫ (x : Space), … = …
    rw [ip, oF, this]; simp only [dot, oo, mul_sum]; /-> ⊢ ∑ x ∈ range nM, ∑ i ∈ range nM, 2 * (2 * (oq g (t % 2) (t / 2) x * (oq g (t % 2) (t / 2) i * T1 g (t % 2) x i))) ≤ ∑ x ∈ range nM, ∑ i ∈ range nM, 4 * (oq g (t % 2) (t / 2) x * T1 g (t % 2) x i * oq g (t % 2) (t / 2) i) -/ exact sle fun _ _ => sle fun _ _ => by linarith
lemma claim {b} (h : b ≤ (∑ g ∈ range 4, (min (Eel g) 0+Enn g))/4) : Claim b := by
  refine ⟨fun g => min (Eel g) 0+Enn g, fun g => ?_, by rwa [sum_range] at h⟩
  --> g : Fin 4  ⊢ TotalEnergyAtLeast 18 9 (geometries g) ((fun g => min (Eel ↑g) 0 + Enn ↑g) g)
  have a : geometries g = nucs g := by fin_cases g <;> simp [geometries, nucs, sig, sg, Nu, vec, nu, oc, hx]
  have d c s e t : ‖sig s (Nu g c)-sig t (Nu g e)‖ = dst g c s e t := by
    rw [← Real.sqrt_sq (norm_nonneg _)]; simp only [nsq, Nu, sigv, dst, s3]; rfl
  have b : nuclearRepulsion (nucs g) = Enn g := by simp only [nucs, nuclearRepulsion, List.map, List.sum_cons, List.sum_nil, d, Enn]; /-> ⊢ 8 * 1 / dst (↑g) 0 0 1 0 + (8 * 8 / dst (↑g) 0 0 0 1 + (8 * 1 / dst (↑g) 0 0 1 1 + 0)) + (1 * 8 / dst (↑g) 1 0 0 1 + (1 * 1 / dst (↑g) 1 0 1 1 + 0) + (8 * 1 / dst (↑g) 0 1 1 1 + 0 + (0 + 0))) = 8 / dst (↑g) 0 0 1 0 + 64 / dst (↑g) 0 0 0 1 + 8 / dst (↑g) 0 0 1 1 + 8 / dst (↑g) 1 0 0 1 + 1 / dst (↑g) 1 0 1 1 + 8 / dst (↑g) 0 1 1 1 -/ ring
  rw [TotalEnergyAtLeast, a, b, add_sub_cancel_right]; /-> ⊢ EnergyAtLeast 18 9 (nucs ↑g) (min (Eel ↑g) 0) -/ exact elec g.2
end
theorem main : Facts → Claim (-155.9804) := fun h =>
  haveI : HF := ⟨h⟩
  claim fEnd
```
